# The jellium model of sodium: bounds proved in Lean

## Problem

I want rigorous lower and upper bounds on the ground-state energy of the jellium model of sodium metal, in hartree per electron. There is one electron for each cube of side 6.448 bohr, so the Wigner–Seitz radius is 4 bohr. The electrons are nonrelativistic, have spin 1/2 and repel as 1/r, and a rigid, uniform positive background makes the system neutral. The energy includes the background's own. The n³ electrons move in all of space, and the background fills n × n × n cells, in the limit of large n.

## Result

The exact value is between -0.16357156 and -0.045913. The bounds differ by 72% of the size of the lower one.

## The claim in Lean 4

```lean
import Mathlib

open MeasureTheory

abbrev Space := EuclideanSpace ℝ (Fin 3)

/-- `ψ` is a normalised state of `N` electrons, of which the first `up` have spin up. -/
def IsState (N up : ℕ) (ψ : (Fin N → Space) → ℝ) : Prop :=
  ContDiff ℝ (⊤ : ℕ∞) ψ ∧ HasCompactSupport ψ ∧
    (∀ i j : Fin N, i ≠ j → (i.val < up ↔ j.val < up) → ∀ x, ψ (x ∘ Equiv.swap i j) = -ψ x) ∧
    ∫ x, ψ x ^ 2 = 1

noncomputable def kinetic {N : ℕ} (ψ : (Fin N → Space) → ℝ) : ℝ :=
  1 / 2 * ∫ x, ∑ i, ∑ k, fderiv ℝ ψ x (Pi.single i (EuclideanSpace.single k 1)) ^ 2

/-- The mean energy of `ψ`, if particles at `x` have the potential energy `V x`. -/
noncomputable def energy {N : ℕ} (V ψ : (Fin N → Space) → ℝ) : ℝ :=
  kinetic ψ + ∫ x, V x * ψ x ^ 2

/-- The edges of a cell, which has one electron and a unit of uniform positive charge. -/
noncomputable def edge : Fin 3 → Space :=
  ![!₂[6.448, 0, 0], !₂[0, 6.448, 0], !₂[0, 0, 6.448]]

/-- The electric potential at `r` of the positive charge in `n` cells along each edge. -/
noncomputable def background (n : ℕ) (r : Space) : ℝ :=
  ∫ t in Set.Icc (0 : Fin 3 → ℝ) (fun _ => n), 1 / ‖r - ∑ k, t k • edge k‖

/-- The Coulomb energy of electrons at `x` and of that positive charge. -/
noncomputable def coulomb {N : ℕ} (n : ℕ) (x : Fin N → Space) : ℝ :=
  (∑ i, ∑ j ∈ Finset.Iio i, 1 / ‖x i - x j‖) - (∑ i, background n (x i)) +
    (∫ t in Set.Icc (0 : Fin 3 → ℝ) (fun _ => n), background n (∑ k, t k • edge k)) / 2

/-- At every large enough size, every state's energy per electron is at least `bound`. -/
def Claim (bound : ℝ) : Prop :=
  ∀ᶠ n : ℕ in Filter.atTop, ∀ ψ, IsState (n ^ 3) (n ^ 3 / 2) ψ →
    n ^ 3 * bound ≤ energy (coulomb n) ψ
```

## Numerical facts

These assertions were checked in ball arithmetic. The proof assumes them, as the proposition `Facts` about exact real numbers, with their definitions in the namespace `Numerics`. A body of `...` stands for an array in the certificate.

```python
# Left out here: 65 repetitive lines, which define lo_sea_kinetic, up_momentum, up_sea, up_step, up_layers, up_radius, up_volume, up_extreme.

# ---------- Jellium/Upper/Descent/Check.py
# The upper bound from a chain of Hamiltonians. We confirm the six rates of Descent/Formula.lean by enclosing its
# integrals on the layers of Boxes/Layers.py, and then test each link. Descent/Main.lean proves this right. The species
# s = 0, 1, 2, 3 are up electrons, up holes, down electrons and down holes. Both i and k are layers, and side is 0 for a
# bound from below and 1 for one from above.

# The shape of the cell enters through one number, which the proof confirms (`HasSkew`).
up_skew = 1.00004

# The generator, as in `Descent.Plan`. The electrons are excited to the layers from `up_first` on.
def up_first() -> Nat: ...
def up_margin() -> Real: ...
def up_steepness(s: Nat) -> Nat: ...

# The constants of the estimates, as in `Descent.Sizes` and `Descent.Rates`.
def up_electrons() -> Real: ...
def up_holes() -> Real: ...
def up_ceiling() -> Real: ...
def up_dipole(s: Nat) -> Real: ...
def up_balance() -> Real: ...
def up_gain() -> Real: ...
def up_cost() -> Real: ...
def up_strain() -> Real: ...
def up_birth() -> Real: ...

up_floor = up_first() * up_step()
up_cutoff = up_layers() * up_step()
up_blocking = 6 * up_electrons() * up_holes() + 8 * up_holes() ** 2
up_drag = 2 * up_ceiling() * up_blocking
up_breeding = 3 * up_electrons() * up_holes()

assert 0 < cell_volume and 0 < up_step() and 0 < up_margin() and up_margin() < 1 and 0 < up_floor and up_floor < up_cutoff
assert 0 < up_holes() and up_holes() <= up_electrons() and 0 < up_ceiling() and 0 < up_balance() and 0 <= up_strain()

# The plateau of each species.
@table(4)
def up_fermi(s: Nat) -> Real:
    return up_momentum(spin_fraction if s < 2 else 1 - spin_fraction)

def up_outer(s: Nat) -> Real:
    return up_cutoff if s % 2 == 0 else up_fermi(s) / up_margin()

def up_width(s: Nat) -> Real:
    return (up_cutoff**2 - up_floor**2) / 2 if s % 2 == 0 else up_outer(s) ** 2

# The seas lie below the shell. The ceiling and the dipoles suit the potential of a box, which is at most 8 pi
# up_skew / q^2.
assert 0 <= up_skew and all(
    0 < up_fermi(s) and up_fermi(s) / up_margin() < up_floor
    and 8 * pi * up_skew <= up_ceiling() * (up_floor - up_fermi(s) / up_margin()) ** 2
    and 6 * (8 * pi * up_skew) * (2 * real(2 * up_steepness(s)) * up_outer(s) / up_width(s)) ** 2 <= up_dipole(s) for s in range(4))

# `Plateau.place` is 1 minus this depth. An enclosure needs a nonnegative function, so up_place is its absolute value.
def up_depth(s: Nat, side: Nat, i: Nat) -> Real:
    return max(up_outer(s) ** 2 - up_radius(1 - side, i) ** 2, 0) / up_width(s)

def up_place(s: Nat, side: Nat, i: Nat) -> Real:
    return max(1 - up_depth(s, 1 - side, i), 0) + max(up_depth(s, side, i) - 1, 0)

def up_form(s: Nat, side: Nat, i: Nat) -> Real:
    return max((up_margin() ** 4) ** (2 * up_steepness(s)) - up_place(s, 1 - side, i) ** (2 * up_steepness(s)), 0)

# The indicator of the modes of a species, and a power of its amplitude on them.
def up_inside(s: Nat, side: Nat, i: Nat) -> Real:
    return (1 if up_first() <= i and i < up_layers() else 0) if s % 2 == 0 else 1 if up_radius(1 - side, i) <= up_fermi(s) else 0

@table(3, 4, 2, 3 * up_layers() + 1)
def up_mode(power: Nat, s: Nat, side: Nat, i: Nat) -> Real:
    return up_inside(s, side, i) * up_form(s, side, i) ** power

# The integral of that power over the squared radius, up to layer j. We first widen it by one layer, so that we may put
# the momenta of a convolution in the middles of their layers.
@table(3 * up_layers() + 1, 3, 4, 2)
def up_disc(j: Nat, power: Nat, s: Nat, side: Nat) -> Real:
    return 0 if j == 0 else up_disc(j - 1, power, s, side) + (2 * real(j - 1) + 1) * up_extreme(
        side, up_mode(power, s, side, j - 2), up_mode(power, s, side, j - 1), up_mode(power, s, side, j))

# By Archimedes' theorem, this is its mean over a sphere whose centre is in layer k, and whose radius is in layer i.
def up_sphere(power: Nat, s: Nat, side: Nat, k: Nat, i: Nat) -> Real:
    return (up_disc(k + i + 1, power, s, side) - up_disc(k - i + (i - k), power, s, side)) / ((2 * k + 1) * (2 * i + 1))

# The convolution of two species, the occupations at second order, and the exchange potentials.
@table(3, 4, 2, up_reach)
def up_pair(power: Nat, s: Nat, side: Nat, k: Nat) -> Real:
    return sum(up_volume(i) * (up_mode(power, s, side, i) * up_sphere(power, (s + 1) % 4, side, k, i)) for i in range(up_layers()))

@table(4, up_layers())
def up_bare(s: Nat, k: Nat) -> Real:
    return up_mode(2, s, 1, k) * sum(
        up_volume(i) * (up_pair(2, (s + 2) % 4, 1, i) * up_sphere(2, (s + 1) % 4, 1, k, i)) for i in range(up_reach))

@table(4, 2, up_layers())
def up_field(s: Nat, side: Nat, k: Nat) -> Real:
    return sum(up_coulomb * up_sphere(0, s, side, k, i) for i in range(k + 1 + up_layers()))

# The positive part of a level.
def up_level(s: Nat, side: Nat, k: Nat) -> Real:
    return (max(up_radius(side, k) ** 2 / 2 - (up_field((s + 1) % 4, 1 - side, k) + up_field(s, 1 - side, k) / 2), 0) if s % 2 == 0
            else max(up_field(s, side, k) / 2 - up_radius(1 - side, k) ** 2 / 2, 0))

# The five conditions of `Sizes.Suffice`.
assert all(sum(up_volume(i) * up_mode(0, s, 1, i) for i in range(up_layers())) < (up_electrons() if s % 2 == 0 else up_holes())
           for s in range(4))
assert up_gain() < 2 * sum(up_coulomb * (up_pair(1, 0, 0, i) * up_pair(1, 2, 0, i)) for i in range(up_reach))
assert sum(sum(up_volume(i) * (up_bare(s, i) * up_level(s, 1, i)) for i in range(up_layers())) + (1 + up_balance()) * sum(
    up_volume(i) * (up_bare(s, i) * up_field(s, 1, i)) for i in range(up_layers())) for s in range(4)) < up_cost()
assert (3 * up_electrons() * sum(sum(up_volume(i) * (up_mode(2, s, 1, i) * up_level(s, 1, i)) for i in range(up_layers())) for s in range(4))
        + (1 + up_balance()) * 8 * up_blocking * (up_reach * up_coulomb)
        + (2 + up_balance() + 1 / up_balance()) * (2 * up_electrons() * up_holes() ** 2 * sum(up_dipole(s) for s in range(4)))) < up_strain()
assert sum(up_volume(i) * up_bare(1, i) for i in range(up_layers())) < up_birth()

# The chain. Each link has the same stride and its own tangent, and ends at new values of B, S and N.
def up_links() -> Nat: ...
def up_stride() -> Real: ...
def up_tangent(j: Nat) -> Real: ...
def up_end(j: Nat, term: Nat) -> Real: ...

def up_start(j: Nat, term: Nat) -> Real:
    return 0 if j == 0 else up_end(j - 1, term)

assert all(0 <= up_stride() and 0 < up_tangent(j) and up_stride() * (up_tangent(j) + up_breeding / up_tangent(j)) < 1
           for j in range(up_links()))

# One implicit Euler step for S or N. The terms 0, 1 and 2 are B, S and N.
def up_grown(j: Nat, term: Nat, rate: Real, error: Real) -> Real:
    return up_start(j, term) + up_stride() * (up_tangent(j) * up_end(j, term) + (rate + error * up_end(j, 2)) / up_tangent(j))

assert all(up_start(j, 0) + up_stride() * (up_drag * up_end(j, 2) - up_gain()) <= up_end(j, 0)
           and up_grown(j, 1, up_cost(), up_strain()) <= up_end(j, 1)
           and up_grown(j, 2, up_birth(), up_breeding) <= up_end(j, 2) for j in range(up_links()))

# The Hamiltonian of the gas is below this combination of B, S and N (`Descends.excess_le`).
up_correlation = up_start(up_links(), 0) + up_start(up_links(), 1) + 2 * up_ceiling() * up_holes() * up_start(up_links(), 2)

assert cell_volume * (up_sea(spin_fraction) + up_sea(1 - spin_fraction) + up_correlation) < upper_bound
```

The certificate's arrays, by value or by size: up_step = 0.0005826420571933479; up_layers = 3000; up_first = 1224; up_margin = 0.9999990463256836; up_steepness = [6, 5, 6, 5]; up_electrons = 0.08405685474256729; up_holes = 0.001868687001547324; up_ceiling = 461.510514554246; up_dipole = [163680.33202608745, 262041.93815112923, 163680.33202608745, 262041.93815112923]; up_gain = 2.420008283049316e-06; up_birth = 1.2359904435606096e-07; up_balance = 0.3071397049234558; up_cost = 4.76589115945781e-07; up_strain = 2.8244408908552807; up_links = 10000; up_stride = 0.00011427514059652466; up_tangent: 10000; up_end: 10000 × 3.

The calls to `show` printed:

```text
[-0.1635715519876661744265488 +/- 4.23e-19]
```

## Proof

Comments that start with `-->` or `/->` are Lean's own output: what is new in the first goal and its hypotheses before the next tactic, apart from very long entries. In them, … is a subterm that hasn't changed since that goal or hypothesis was last shown.

```lean
-- Left out here: 915 repetitive declarations (volume_real_ball_space, integral_comp_norm_space, integral_ball_comp_norm, …, not_isLowerBound_of_excess).
section Jellium.Upper.Descent.Links
open Finset Jellium.Fock
open scoped ComplexInnerProductSpace
noncomputable section
namespace Jellium.Descent
variable {E : Type*} [NormedAddCommGroup E] [InnerProductSpace ℂ E] (V : Submodule ℂ E)
  (K H H' : E →L[ℂ] E) (Ψ : E) (x y : ℝ)

/-- The mean of the Hermitian part of an operator. -/
def mean : ℝ := ⟪Ψ, H Ψ⟫.re

/-- The mean of `[H, K]`, which is the rate at which the generator `K` would change that of `H`. -/
def drift : ℝ := mean (H * K - K * H) Ψ

@[simp] theorem mean_add : mean (H + H') Ψ = mean H Ψ + mean H' Ψ := by simp [mean]

@[simp] theorem mean_smul : mean ((x : ℂ) • H) Ψ = x * mean H Ψ := by
  simp [-Complex.coe_smul, mean]

@[simp] theorem mean_sum {ι} (s : Finset ι) (H : ι → E →L[ℂ] E) :
    mean (∑ i ∈ s, H i) Ψ = ∑ i ∈ s, mean (H i) Ψ := by simp [mean]

theorem drift_add : drift K (H + H') Ψ = drift K H Ψ + drift K H' Ψ := by
  simp only [drift, add_mul, mul_add, add_sub_add_comm, mean_add]

theorem drift_smul : drift K ((x : ℂ) • H) Ψ = x * drift K H Ψ := by
  simp only [drift, smul_mul_assoc, mul_smul_comm, ← smul_sub, mean_smul]

/-- The ground energy of `H` in the sector `V` is at most `x`. -/
def Attains : Prop := ∃ Ψ ∈ V, ‖Ψ‖ = 1 ∧ mean H Ψ ≤ x

/-- The drift of `H` is at most `2 √(x H)`, which we express by the tangents of the root. -/
def Grows : Prop := ∀ θ > 0, drift K H Ψ ≤ θ * mean H Ψ + x / θ

variable [CompleteSpace E]

/-- `K` generates unitary maps of the sector. -/
structure Generates : Prop where
  skew : star K = -K
  mem : ∀ Ψ ∈ V, K Ψ ∈ V

/-- A weighted sum of squares. -/
def squares {ι} [Fintype ι] (c : ι → ℝ) (O : ι → E →L[ℂ] E) : E →L[ℂ] E :=
  ∑ i, (c i : ℂ) • (star (O i) * O i)

theorem mean_squares {ι} [Fintype ι] (c : ι → ℝ) (O : ι → E →L[ℂ] E) :
    mean (squares c O) Ψ = ∑ i, c i * ‖O i Ψ‖ ^ 2 := by
  simp only [squares, mean_sum, mean_smul]
  --> ⊢ ∑ x, c x * mean (star (O x) * O x) Ψ = ∑ i, c i * ‖(O i) Ψ‖ ^ 2
  simp only [mean, mul_apply_eq_comp, inner_star_apply, norm_sq_eq_re]

variable {V K H H' Ψ x y}

omit [CompleteSpace E] in
theorem Grows.mono (h : Grows K H Ψ x) (le : x ≤ y) : Grows K H Ψ y := fun θ pos => by
  --> ⊢ drift K H Ψ ≤ θ * mean H Ψ + y / θ
  grw [h θ pos, le]

omit [CompleteSpace E] in
theorem Grows.add (h : Grows K H Ψ x) (h' : Grows K H' Ψ y) : Grows K (H + H') Ψ (x + y) :=
  fun θ pos => by rw [drift_add, mean_add]; /-> ⊢ drift K H Ψ + drift K H' Ψ ≤ θ * (mean H Ψ + mean H' Ψ) + (x + y) / θ -/ linear_combination h θ pos + h' θ pos

omit [CompleteSpace E] in
theorem Grows.sum {ι} (s : Finset ι) {H : ι → E →L[ℂ] E} {x : ι → ℝ}
    (h : ∀ i, Grows K (H i) Ψ (x i)) : Grows K (∑ i ∈ s, H i) Ψ (∑ i ∈ s, x i) := by
  induction s using Finset.cons_induction with
  --> ⊢ Grows K (∑ i ∈ ∅, H i) Ψ (∑ i ∈ ∅, x i)
  | empty => simp [Grows, drift, mean]
  --> i : ι;  h✝ : i ∉ s✝;  ih : Grows K (∑ i ∈ s✝, H i) Ψ (∑ i ∈ s✝, x i)
  --> ⊢ Grows K (∑ i ∈ cons i s✝ h✝, H i) Ψ (∑ i ∈ cons i s✝ h✝, x i)
  | cons i _ _ ih => simpa using (h i).add ih

namespace Generates

variable (hK : Generates V K)
include hK

theorem inner_eq (u v : E) : ⟪u, K v⟫ = -⟪K u, v⟫ := by
  rw [← (inner_star_apply ..).1, hK.skew]; /-> ⊢ ⟪(-K) u, v⟫ = -⟪K u, v⟫ -/ simp

theorem re_inner_self (u : E) : ⟪u, K u⟫.re = 0 := by
  have := congrArg Complex.re (hK.inner_eq u u)
  --> this : ⟪u, K u⟫.re = (-⟪K u, u⟫).re
  rw [Complex.neg_re, re_inner_comm (K u)] at this
  --> this : ⟪u, K u⟫.re = -⟪u, K u⟫.re
  linarith

theorem drift_eq : drift K H Ψ = ⟪Ψ, H (K Ψ)⟫.re + ⟪K Ψ, H Ψ⟫.re := by
  simp [drift, mean, hK.inner_eq]

/-- **The drift of a sum of squares**, from the squares of `θ O - [O, K]`. -/
theorem grows_squares {ι} [Fintype ι] {c : ι → ℝ} (pos : ∀ i, 0 ≤ c i) (O : ι → E →L[ℂ] E) :
    Grows K (squares c O) Ψ (∑ i, c i * ‖O i (K Ψ) - K (O i Ψ)‖ ^ 2) := .sum _ fun i θ hθ => by
  --> ⊢ drift K (↑(c i) • (star (O i) * O i)) Ψ ≤ θ * mean (↑(c i) • (star (O i) * O i)) Ψ + c i * ‖(O i) (K Ψ) - K ((O i) Ψ)‖ ^ 2 / θ
  have square := mul_re_inner_le θ (O i (K Ψ) - K (O i Ψ)) (O i Ψ)
  --> square : 2 * θ * ⟪(O i) (K Ψ) - K ((O i) Ψ), (O i) Ψ⟫.re ≤ ‖(O i) (K Ψ) - K ((O i) Ψ)‖ ^ 2 + θ ^ 2 * ‖(O i) Ψ‖ ^ 2
  rw [re_inner_comm, inner_sub_right, Complex.sub_re, hK.re_inner_self] at square
  --> square : 2 * θ * (⟪(O i) Ψ, (O i) (K Ψ)⟫.re - 0) ≤ ‖(O i) (K Ψ) - K ((O i) Ψ)‖ ^ 2 + θ ^ 2 * ‖(O i) Ψ‖ ^ 2
  rw [drift_smul, mean_smul, hK.drift_eq, ← sub_le_iff_le_add', le_div_iff₀ hθ]
  --> ⊢ (c i * (⟪Ψ, (star (O i) * O i) (K Ψ)⟫.re + ⟪K Ψ, (star (O i) * O i) Ψ⟫.re) - θ * (c i * mean (star (O i) * O i) Ψ)) * θ ≤ …
  simp only [mean, mul_apply_eq_comp, inner_star_apply, ← norm_sq_eq_re, re_inner_comm (O i (K Ψ))]
  --> ⊢ (c i * (⟪(O i) Ψ, (O i) (K Ψ)⟫.re + ⟪(O i) Ψ, (O i) (K Ψ)⟫.re) - θ * (c i * ‖(O i) Ψ‖ ^ 2)) * θ ≤ …
  linarith [mul_le_mul_of_nonneg_left square (pos i)]

variable [FiniteDimensional ℂ E]

/-- **A ground state doesn't drift.** -/
theorem exists_stationary (h : Attains V H x) :
    ∃ Ψ ∈ V, ‖Ψ‖ = 1 ∧ mean H Ψ ≤ x ∧ drift K H Ψ = 0 := by
  obtain ⟨Φ, mem, unit, low⟩ := h
  -- A ground state exists, since the unit sphere is compact.
  --> Φ : E;  mem : Φ ∈ V;  unit : ‖Φ‖ = 1;  low : mean H Φ ≤ x
  have := FiniteDimensional.proper_rclike ℂ E
  --> this : ProperSpace E
  obtain ⟨Ψ, ⟨one, hΨ⟩, least⟩ :=
    ((isCompact_sphere 0 1).inter_right V.closed_of_finiteDimensional).exists_isMinOn (f := mean H)
      ⟨Φ, by simpa, mem⟩ (by unfold mean; /-> ⊢ ContinuousOn (fun Ψ => ⟪Ψ, H Ψ⟫.re) (Metric.sphere 0 1 ∩ ↑V) -/ fun_prop)
  --> Ψ : E;  least : IsMinOn (mean H) (Metric.sphere 0 1 ∩ ↑V) Ψ;  one : Ψ ∈ Metric.sphere 0 1
  --> hΨ : Ψ ∈ ↑V
  rw [mem_sphere_zero_iff_norm] at one
  --> one : ‖Ψ‖ = 1
  have ground (u) (hu : u ∈ V) : mean H Ψ * ‖u‖ ^ 2 ≤ mean H u := by
    obtain rfl | ne := eq_or_ne u 0
    --> hu : 0 ∈ V  ⊢ mean H Ψ * ‖0‖ ^ 2 ≤ mean H 0
    simp [mean]
    --> ne : u ≠ 0
    grw [isMinOn_iff.1 least ((‖u‖⁻¹ : ℝ) • u) ⟨by simp [norm_smul, ne], V.smul_mem _ hu⟩]
    --> ⊢ mean H (‖u‖⁻¹ • u) * ‖u‖ ^ 2 ≤ mean H u
    simp only [mean, ← Complex.coe_smul, map_smul, inner_smul_left, inner_smul_right,
      Complex.conj_ofReal, Complex.re_ofReal_mul]
    --> ⊢ ‖u‖⁻¹ * (‖u‖⁻¹ * ⟪u, H u⟫.re) * ‖u‖ ^ 2 ≤ ⟪u, H u⟫.re
    exact le_of_eq (by field)
  -- Otherwise a little of `K Ψ` would lower its energy.
  suffices discrim (mean H (K Ψ) - mean H Ψ * ‖K Ψ‖ ^ 2) (drift K H Ψ) 0 ≤ 0 from
    ⟨Ψ, hΨ, one, (isMinOn_iff.1 least Φ ⟨by simpa, mem⟩).trans low, by simpa [discrim] using this⟩
  refine discrim_le_zero fun t => ?_
  --> t : ℝ  ⊢ 0 ≤ (mean H (K Ψ) - mean H Ψ * ‖K Ψ‖ ^ 2) * (t * t) + drift K H Ψ * t + 0
  have le := ground _ (V.add_mem hΨ (V.smul_mem t (hK.mem Ψ hΨ)))
  --> le : mean H Ψ * ‖Ψ + ↑t • K Ψ‖ ^ 2 ≤ mean H (Ψ + ↑t • K Ψ)
  rw [norm_add_smul_sq, hK.re_inner_self, one] at le
  --> le : mean H Ψ * (1 ^ 2 + 2 * t * 0 + t ^ 2 * ‖K Ψ‖ ^ 2) ≤ mean H (Ψ + ↑t • K Ψ)
  simp [-Complex.coe_smul, mean, hK.drift_eq] at le ⊢
  --> le : ⟪Ψ, H Ψ⟫.re * (1 + t ^ 2 * ‖K Ψ‖ ^ 2) ≤ ⟪Ψ, H Ψ⟫.re + ⟪K Ψ, H Ψ⟫.re * t + t * (⟪Ψ, H (K Ψ)⟫.re + ⟪K Ψ, H (K Ψ)⟫.re * t)
  --> ⊢ 0 ≤ (⟪K Ψ, H (K Ψ)⟫.re - ⟪Ψ, H Ψ⟫.re * ‖K Ψ‖ ^ 2) * (t * t) + (⟪Ψ, H (K Ψ)⟫.re + ⟪K Ψ, H Ψ⟫.re) * t
  linarith

/-- **One link of a chain.** If `H - x ≤ H' - y - h [H', K]`, and the ground energy of `H'` is at
most `y`, then that of `H` is at most `x`. -/
theorem link (h : ℝ) (next : Attains V H' y)
    (le : ∀ Ψ ∈ V, ‖Ψ‖ = 1 → mean H Ψ - x ≤ mean H' Ψ - y - h * drift K H' Ψ) : Attains V H x := by
  obtain ⟨Ψ, mem, one, low, still⟩ := hK.exists_stationary next
  --> Ψ : E;  mem : Ψ ∈ V;  one : ‖Ψ‖ = 1;  low : mean H' Ψ ≤ y;  still : drift K H' Ψ = 0
  exact ⟨Ψ, mem, one, by linear_combination le Ψ mem one + low - h * still⟩

end Generates

/-! ### Chains with three terms

We apply this to Hamiltonians `B + α S + β N`. Here `B` creates excitations, `S` is a sum of squares
that bounds their energy, and their number `N` pays for all errors.
-/

/-- The constants in the bounds on the three drifts. -/
structure Rates where
  /-- How fast `B` falls in the vacuum. -/
  gain : ℝ
  /-- How much each excitation may slow it down. -/
  drag : ℝ
  /-- The growth of `S` in the vacuum. -/
  cost : ℝ
  /-- What each excitation may add to that. -/
  strain : ℝ
  /-- The growth of `N` in the vacuum. -/
  birth : ℝ
  /-- What each excitation may add to that. -/
  breeding : ℝ

namespace Rates

variable (R : Rates)

/-- The three operator inequalities hold on `Ψ`. -/
structure Hold (K B S N : E →L[ℂ] E) (Ψ : E) : Prop where
  source : drift K B Ψ ≤ R.drag * mean N Ψ - R.gain
  energy : Grows K S Ψ (R.cost + R.strain * mean N Ψ)
  number : Grows K N Ψ (R.birth + R.breeding * mean N Ψ)

/-- The values of `B`, `S` and `N` that we can reach from zero by implicit Euler steps, if we read
the inequalities of `Hold` as differential equations. Each step has its own length `h` and tangent
`θ`. -/
inductive LeadTo : ℝ → ℝ → ℝ → Prop
  | zero : LeadTo 0 0 0
  | step {b s n b' s' n' h θ : ℝ} : LeadTo b s n → 0 ≤ h ∧ 0 < θ ∧ h * (θ + R.breeding / θ) < 1 →
    b + h * (R.drag * n' - R.gain) ≤ b' ∧
    s + h * (θ * s' + (R.cost + R.strain * n') / θ) ≤ s' ∧
    n + h * (θ * n' + (R.birth + R.breeding * n') / θ) ≤ n' → LeadTo b' s' n'

variable {R} [FiniteDimensional ℂ E] {B S N : E →L[ℂ] E} {b s n α β : ℝ}

/-- **The chain.** Each Euler step is a link to a Hamiltonian with larger `α` and `β`. Only in the
last one do we try a state, namely the vacuum. -/
theorem LeadTo.attains (path : R.LeadTo b s n) (hK : Generates V K)
    (signs : 0 ≤ R.drag ∧ 0 ≤ R.strain ∧ 0 ≤ R.breeding)
    (hold : ∀ Ψ ∈ V, ‖Ψ‖ = 1 → R.Hold K B S N Ψ)
    (vacuum : ∃ Ω ∈ V, ‖Ω‖ = 1 ∧ mean B Ω = 0 ∧ mean S Ω = 0 ∧ mean N Ω = 0) (hα : 0 ≤ α)
    (hβ : 0 ≤ β) : Attains V (B + (α : ℂ) • S + (β : ℂ) • N) (b + α * s + β * n) := by
  induction path generalizing α β with
  --> ⊢ Attains V (B + ↑α • S + ↑β • N) (0 + α * 0 + β * 0)
  | zero => exact vacuum.imp (by simp +contextual [-Complex.coe_smul])
  | @step b s n b' s' n' h θ _ small le ih =>
    --> b' s' n' h θ : ℝ;  small : 0 ≤ h ∧ 0 < θ ∧ h * (θ + R.breeding / θ) < 1
    --> le : b + h * (R.drag * n' - R.gain) ≤ b' ∧ s + h * (θ * s' + (R.cost + R.strain * n') / θ) ≤ s' ∧ n + h * (θ * n' + (R.birth + R.breeding * n') / θ) ≤ n'
    --> ih : ∀ {α β : ℝ}, 0 ≤ α → 0 ≤ β → Attains V (B + ↑α • S + ↑β • N) (b + α * s + β * n)
    --> ⊢ Attains V (B + ↑α • S + ↑β • N) (b' + α * s' + β * n')
    obtain ⟨⟨_, _, _⟩, _, hθ, small⟩ := And.intro signs small
    --> left✝² : 0 ≤ R.drag;  left✝¹ : 0 ≤ R.strain;  right✝ : 0 ≤ R.breeding;  left✝ : 0 ≤ h;  hθ : 0 < θ
    --> small : h * (θ + R.breeding / θ) < 1
    have solve {a t : ℝ} (ha : 0 ≤ a) (ht : t < 1) : ∃ x ≥ 0, x * (1 - t) = a :=
      ⟨_, div_nonneg ha (sub_pos.2 ht).le, div_mul_cancel₀ _ (sub_pos.2 ht).ne'⟩
    -- These are the weights of the next Hamiltonian.
    obtain ⟨α', hα', rfl⟩ := solve (t := h * θ) hα (small.trans_le' (by bound))
    --> α' : ℝ;  hα' : α' ≥ 0;  hα : 0 ≤ α' * (1 - h * θ)
    --> ⊢ Attains V (B + ↑(α' * (1 - h * θ)) • S + ↑β • N) (b' + α' * (1 - h * θ) * s' + β * n')
    obtain ⟨β', hβ', e⟩ := solve (a := β + h * (R.drag + α' * R.strain / θ)) (by positivity) small
    --> β' : ℝ;  hβ' : β' ≥ 0;  e : β' * (1 - h * (θ + R.breeding / θ)) = β + h * (R.drag + α' * R.strain / θ)
    refine hK.link h (ih hα' hβ') fun Ψ mem one => ?_
    --> Ψ : E;  mem : Ψ ∈ V;  one : ‖Ψ‖ = 1
    --> ⊢ mean … Ψ - … ≤ mean (B + ↑α' • S + ↑β' • N) Ψ - (b + α' * s + β' * n) - h * drift K (B + ↑α' • S + ↑β' • N) Ψ
    obtain ⟨source, energy, number⟩ := hold Ψ mem one
    --> source : drift K B Ψ ≤ R.drag * mean N Ψ - R.gain
    --> energy : Grows K S Ψ (R.cost + R.strain * mean N Ψ)
    --> number : Grows K N Ψ (R.birth + R.breeding * mean N Ψ)
    simp only [mean_add, mean_smul, drift_add, drift_smul]
    --> ⊢ mean B Ψ + α' * (1 - h * θ) * mean S Ψ + β * mean N Ψ - … ≤ mean B Ψ + α' * mean S Ψ + β' * mean N Ψ - (b + α' * s + β' * n) - h * (drift K B Ψ + α' * drift K S Ψ + β' * drift K N Ψ)
    linear_combination h * (source + α' * energy θ hθ + β' * number θ hθ) + le.1 + α' * le.2.1 +
      β' * le.2.2 + (n' - mean N Ψ) * e

end Rates

end Jellium.Descent

end

end Jellium.Upper.Descent.Links

/-!
----------------------------------------------------------------------------------------------------
# Chapter 7. A chain for the electron gas

Pauli's principle proves every link (`Descends.rates_hold`). `Plan.IsSound.not_isLowerBound` needs
no certificate.

* `Descent.Pairs`: The commutator of two double excitations
* `Descent.Dipoles`: A neutral excitation has only a dipole
* `Descent.Formula`: The six rates of the electron gas
* `Descent.Terms`: The Hamiltonians of the chain
* `Descent.Drifts`: The operator inequalities of the chain
* `Descent.Coulomb`: The potential of a box is at most twice Coulomb's
* `Descent.Bound`: The bound from a chain of Hamiltonians
-/

section Jellium.Upper.Descent.Pairs

/-!
# The commutator of two double excitations

Such a commutator is a number, plus operators of up to three bodies. We bound all of those by the
number of quasiparticles, uniformly in the volume. The only tool is Pauli's principle, by which the
commutators of pairs form a bounded matrix in their momenta.

An *orbital* gives a real amplitude to each momentum of one species. The bounds `a` and `b` on its
squared norm grow like the volume, and so does the bound `N` on the number of quasiparticles. The
result is `double_commutator`.
-/

open Finset Jellium.Fock Jellium.Boxes
open scoped ComplexInnerProductSpace

noncomputable section

namespace Jellium.Doubles

variable {G E : Type*} [Fintype G] [NormedAddCommGroup E] [InnerProductSpace ℂ E]
  {M M' : G → G → E →L[ℂ] E} {f g f' g' u : G → ℝ} {φ ψ : G → E} {a b c N : ℝ}

/-- The amplitudes are at most 1, and their squares add up to at most `a`. -/
structure IsOrbital (f : G → ℝ) (a : ℝ) : Prop where
  le k : |f k| ≤ 1
  mass : ∑ k, f k ^ 2 ≤ a

theorem IsOrbital.nonneg (h : IsOrbital f a) : 0 ≤ a := h.mass.trans' (by positivity)

theorem IsOrbital.overlap (h : IsOrbital f a) (h' : IsOrbital g a) : ∑ k, |f k * g k| ≤ a := by
  have le := sum_le_sum (s := univ) fun k _ => two_mul_le_add_sq |f k| |g k|
  --> le : ∑ i, 2 * |f i| * |g i| ≤ ∑ i, (|f i| ^ 2 + |g i| ^ 2)
  simp only [sq_abs, sum_add_distrib, mul_assoc, ← abs_mul, ← mul_sum] at le
  --> le : 2 * ∑ i, |f i * g i| ≤ ∑ x, f x ^ 2 + ∑ x, g x ^ 2
  linarith [h.mass, h'.mass]

/-- Weights of at most 1 don't increase a sum of squared norms. -/
theorem sum_norm_smul_le (hu : ∀ q, |u q| ≤ 1) (h : ∑ q, ‖φ q‖ ^ 2 ≤ N) :
    ∑ q, ‖(u q : ℂ) • φ q‖ ^ 2 ≤ N := by
  simp only [norm_smul, Complex.norm_real, Real.norm_eq_abs]
  --> ⊢ ∑ x, (|u x| * ‖φ x‖) ^ 2 ≤ N
  grw [hu]; /-> ⊢ ∑ x, (1 * ‖φ x‖) ^ 2 ≤ N -/ simpa

/-- The inequality of Cauchy and Schwarz, with bounded weights. -/
theorem norm_sum_inner_le (hu : ∀ q, |u q| ≤ c) (pos : 0 ≤ c) (hφ : ∑ q, ‖φ q‖ ^ 2 ≤ N)
    (hψ : ∑ q, ‖ψ q‖ ^ 2 ≤ N) : ‖∑ q, u q * ⟪φ q, ψ q⟫‖ ≤ c * N := by
  grw [norm_sum_le_of_le _ fun q _ =>
      norm_mul_le_of_le ((Complex.norm_real _).trans_le (hu q)) (norm_inner_le_norm ..), ← mul_sum,
    Real.sum_mul_le_sqrt_mul_sqrt, hφ, hψ, Real.mul_self_sqrt (hφ.trans' (by positivity))]

/-- A matrix of operators has a norm of at most `c`. -/
def MatrixLe (M : G → G → E →L[ℂ] E) (c : ℝ) : Prop :=
  ∀ ⦃φ ψ : G → E⦄ ⦃N⦄,
    ∑ q, ‖φ q‖ ^ 2 ≤ N → ∑ p, ‖ψ p‖ ^ 2 ≤ N → ‖∑ q, ∑ p, ⟪φ q, M q p (ψ p)⟫‖ ≤ c * N

theorem MatrixLe.sub (h : MatrixLe M a) (h' : MatrixLe M' b) : MatrixLe (M - M') (a + b) :=
  fun _ _ _ hφ hψ => by simpa [add_mul] using norm_sub_le_of_le (h hφ hψ) (h' hφ hψ)

/-- The sum of the means of all entries of a matrix of operators, with the weight `u q` for row
`q`. -/
def totalMean (u : G → ℝ) (Ψ : E) : (G → G → E →L[ℂ] E) →+ ℂ :=
  .mk' (fun M => ∑ q, ∑ p, u q * ⟪Ψ, M q p Ψ⟫) (by simp [mul_add, sum_add_distrib])

variable [AddCommGroup G] [DecidableEq G] [CompleteSpace E]

/-- The commutator of two pairs, if they were bosons. One has the orbitals `f` and `g` and the
momentum `σ p`, and the other has `f'`, `g'` and `σ q`. -/
def bosonic (f g f' g' : G → ℝ) (σ : G ≃ G) (q p : G) : E →L[ℂ] E :=
  if q = p then ((∑ k, f k * f' k * (g (σ q - k) * g' (σ q - k)) : ℝ) : ℂ) • 1 else 0

omit [CompleteSpace E] in
theorem matrixLe_bosonic (hf : IsOrbital f a) (hg : IsOrbital g b) (hf' : IsOrbital f' a)
    (hg' : IsOrbital g' b) (σ) : MatrixLe (bosonic (E := E) f g f' g' σ) b := fun φ ψ N hφ hψ => by
  --> ⊢ ‖∑ q, ∑ p, ⟪φ q, (bosonic f g f' g' σ q p) (ψ p)⟫‖ ≤ b * N
  refine le_of_eq_of_le (congrArg _ (sum_congr rfl fun q _ => ?_)) (norm_sum_inner_le
    (u := fun q => ∑ k, f k * f' k * (g (σ q - k) * g' (σ q - k))) (fun q => ?_) hg.nonneg hφ hψ)
  --> q : G;  x✝ : q ∈ univ
  --> ⊢ ∑ p, ⟪φ q, (bosonic f g f' g' σ q p) (ψ p)⟫ = ↑(∑ k, f k * f' k * (g (σ q - k) * g' (σ q - k))) * ⟪φ q, ψ q⟫
  · rw [Fintype.sum_eq_single q fun p ne => by simp [bosonic, ne.symm]]; /-> ⊢ ⟪φ q, (bosonic f g f' g' σ q q) (ψ q)⟫ = ↑(∑ k, f k * f' k * (g (σ q - k) * g' (σ q - k))) * ⟪φ q, ψ q⟫ -/ simp [bosonic]
  --> q : G  ⊢ |∑ k, f k * f' k * (g (σ q - k) * g' (σ q - k))| ≤ b
  · grw [abs_sum_le_sum_abs, ← hg.overlap hg', ← sum_reflect (σ q) fun k => |g k * g' k|]
    --> ⊢ ∑ i, |f i * f' i * (g (σ q - i) * g' (σ q - i))| ≤ ∑ q_1, |g (σ q - q_1) * g' (σ q - q_1)|
    simp only [abs_mul]
    --> ⊢ ∑ x, |f x| * |f' x| * (|g (σ q - x)| * |g' (σ q - x)|) ≤ ∑ x, |g (σ q - x)| * |g' (σ q - x)|
    grw [hf.le, hf'.le]
    --> ⊢ ∑ x, 1 * 1 * (|g (σ q - x)| * |g' (σ q - x)|) ≤ ∑ x, |g (σ q - x)| * |g' (σ q - x)|
    simp

namespace Ansatz

variable (C : Ansatz G E) {s r t v : Fin 4} {Ψ : E} {x y : E →L[ℂ] E}

/-! ### Operators of different species -/

/-- The operator creates or destroys one quasiparticle of species `s`. -/
def IsLeg (s : Fin 4) (x : E →L[ℂ] E) : Prop := ∃ k, x = C.a (s, k) ∨ x = star (C.a (s, k))

/-- The operator is a sum of products of a leg of species `s` and a leg of species `r`. -/
def IsQuadratic (s r : Fin 4) (x : E →L[ℂ] E) : Prop :=
  ∃ (c : G → ℂ) (y z : G → E →L[ℂ] E),
    x = ∑ k, c k • (y k * z k) ∧ ∀ k, C.IsLeg s (y k) ∧ C.IsLeg r (z k)

/-- Creates the species `s` and `r` in the orbitals `f` and `g`, with the total momentum `q`. -/
abbrev couple (s r : Fin 4) (f g : G → ℝ) (q : G) : E →L[ℂ] E :=
  C.pair s r q fun k => f k * g (q - k)

/-- What quasiparticles of species `s` take from the commutator of two pairs. -/
def blocking (s : Fin 4) (f g f' g' : G → ℝ) (σ : G ≃ G) (q p : G) : E →L[ℂ] E :=
  ∑ l, ((g l * g' l * f' (σ q - l) * f (σ p - l) : ℝ) : ℂ) •
    (star (C.a (s, σ q - l)) * C.a (s, σ p - l))

theorem isQuadratic_pair (s r q y) :
    C.IsQuadratic s r (C.pair s r q y) ∧ C.IsQuadratic r s (star (C.pair s r q y)) :=
  ⟨⟨_, _, _, rfl, fun _ => ⟨⟨_, .inr rfl⟩, _, .inr rfl⟩⟩,
    (y ·), _, _, by simp [pair], fun k => ⟨⟨q - k, .inl rfl⟩, k, .inl rfl⟩⟩

theorem isQuadratic_blocking (σ q p) : C.IsQuadratic s s (C.blocking s f g f' g' σ q p) :=
  ⟨_, _, _, rfl, fun _ => ⟨⟨_, .inr rfl⟩, _, .inl rfl⟩⟩

variable {C}

omit [Fintype G] [AddCommGroup G] in
theorem IsLeg.anticomm (h : C.IsLeg s x) (h' : C.IsLeg r y) (ne : s ≠ r) : x * y = -(y * x) := by
  ext u
  --> u : E  ⊢ (x * y) u = (-(y * x)) u
  simp only [neg_apply, mul_apply_eq_comp]
  --> ⊢ x (y u) = -y (x u)
  obtain ⟨⟨k, rfl | rfl⟩, l, rfl | rfl⟩ := And.intro h h'
  --> k : G;  h : C.IsLeg s (C.a (s, k));  l : G;  h' : C.IsLeg r (C.a (r, l))
  --> ⊢ (C.a (s, k)) ((C.a (r, l)) u) = -(C.a (r, l)) ((C.a (s, k)) u)
  all_goals
    first | rw [C.car.anticomm] | rw [C.car.star_anticomm] | simp [C.car.apply_star, ne, ne.symm]

omit [AddCommGroup G] in
theorem IsQuadratic.commute_leg (h : C.IsQuadratic s r x) (h' : C.IsLeg t y)
    (ne : s ≠ t ∧ r ≠ t := by decide) : Commute x y := by
  obtain ⟨c, x, z, rfl, legs⟩ := h
  --> c : G → ℂ;  x z : G → E →L[ℂ] E;  legs : ∀ (k : G), C.IsLeg s (x k) ∧ C.IsLeg r (z k)
  --> ⊢ Commute (∑ k, c k • (x k * z k)) y
  refine .sum_left _ _ _ fun k _ => .smul_left ?_ _
  --> k : G;  x✝ : k ∈ univ  ⊢ Commute (x k * z k) y
  rw [commute_iff_eq, mul_assoc, (legs k).2.anticomm h' ne.2, mul_neg, ← mul_assoc,
    (legs k).1.anticomm h' ne.1, neg_mul, neg_neg, mul_assoc]

omit [AddCommGroup G] in
theorem IsQuadratic.commute (h : C.IsQuadratic s r x) (h' : C.IsQuadratic t v y)
    (ne : (s ≠ t ∧ r ≠ t) ∧ s ≠ v ∧ r ≠ v := by decide) : Commute x y := by
  obtain ⟨c, y, z, rfl, legs⟩ := h'
  --> c : G → ℂ;  y z : G → E →L[ℂ] E;  legs : ∀ (k : G), C.IsLeg t (y k) ∧ C.IsLeg v (z k)
  --> ⊢ Commute x (∑ k, c k • (y k * z k))
  exact .sum_right _ _ _ fun k _ =>
    ((h.commute_leg (legs k).1 ne.1).mul_right (h.commute_leg (legs k).2 ne.2)).smul_right _

variable (C)

/-! ### Two pairs -/

/-- The commutator of two pairs is that of bosons, less a blocking term for each species. -/
theorem couple_commutator (ne : s ≠ r) (f g f' g') (σ : G ≃ G) (q p) :
    bosonic f g f' g' σ q p - C.blocking r g f g' f' σ q p - C.blocking s f g f' g' σ q p =
      star (C.couple s r f g (σ p)) * C.couple s r f' g' (σ q) -
        C.couple s r f' g' (σ q) * star (C.couple s r f g (σ p)) := by
  ext u
  --> u : E  ⊢ (… - C.blocking s f g f' g' σ q p) u = (… - …) u
  simp only [sub_apply, mul_apply_eq_comp, C.pair_commutator _ _ _ _ _ ne, blocking,
    add_sub_cancel_left, smul_sub, sum_sub_distrib, _root_.sum_apply, smul_apply, bosonic]
  congr 1; congr 1
  --> ⊢ (if q = p then ↑(∑ k, f k * f' k * (g (σ q - k) * g' (σ q - k))) • 1 else 0) u = ∑ x, ↑(f x * g (σ p - x)) • ↑(f' x * g' (σ q - x)) • if σ q = σ p then u else 0
  · split <;> simp [-Complex.coe_smul, *, sum_smul, smul_smul, mul_mul_mul_comm]
  --> ⊢ ∑ x, ↑(f x * f' x * g' (σ q - x) * g (σ p - x)) • (star (C.a (r, σ q - x))) ((C.a (r, σ p - x)) u) = ∑ x, ↑(f x * g (σ p - x)) • ↑(f' x * g' (σ q - x)) • (star (C.a (r, σ q - x))) ((C.a (r, σ p - x)) u)
  · exact sum_congr rfl fun _ _ => by module
  --> ⊢ ∑ x, ↑(g x * g' x * f' (σ q - x) * f (σ p - x)) • (star (C.a (s, σ q - x))) ((C.a (s, σ p - x)) u) = ∑ x, ↑(f x * g (σ p - x)) • ↑(f' (σ q - (σ p - x)) * g' (σ q - (σ q - (σ p - x)))) • (star (C.a (s, σ q - (σ p - x)))) ((C.a (s, x)) u)
  · rw [← sum_reflect (σ p)]; /-> ⊢ ∑ q_1, ↑(g (σ p - q_1) * g' (σ p - q_1) * f' (σ q - (σ p - q_1)) * f (σ p - (σ p - q_1))) • (star (C.a (s, σ q - (σ p - q_1)))) ((C.a (s, σ p - (σ p - q_1))) u) = … -/ exact sum_congr rfl fun _ _ => by simp only [sub_sub_cancel]; /-> x✝ : x✝¹ ∈ univ  ⊢ ↑(g (σ p - x✝¹) * g' (σ p - x✝¹) * f' (σ q - (σ p - x✝¹)) * f x✝¹) • (star (C.a (s, σ q - (σ p - x✝¹)))) ((C.a (s, x✝¹)) u) = ↑(f x✝¹ * g (σ p - x✝¹)) • ↑(f' (σ q - (σ p - x✝¹)) * g' (σ p - x✝¹)) • (star (C.a (s, σ q - (σ p - x✝¹)))) ((C.a (s, x✝¹)) u) -/ module

/-- **Pauli's principle**, for any labelling of the momenta. -/
theorem pauli_le (hf : IsOrbital f a) (hφ : ∑ q, ‖φ q‖ ^ 2 ≤ N) (s) (σ : G ≃ G) :
    ∑ l, ‖∑ q, (f (σ q - l) : ℂ) • C.a (s, σ q - l) (φ q)‖ ^ 2 ≤ a * N := by
  grw [← mul_le_mul hf.mass hφ (by positivity) hf.nonneg, ← σ.symm.sum_comp (‖φ ·‖ ^ 2),
    ← C.destroy_le s]
  --> ⊢ ∑ l, ‖∑ q, ↑(f (σ q - l)) • (C.a (s, σ q - l)) (φ q)‖ ^ 2 ≤ ∑ q, ‖C.destroy s f (fun i => φ (σ.symm i)) q‖ ^ 2
  refine le_of_eq (sum_congr rfl fun l _ => congrArg (‖·‖ ^ 2) ?_)
  --> l : G;  x✝ : l ∈ univ
  --> ⊢ ∑ q, ↑(f (σ q - l)) • (C.a (s, σ q - l)) (φ q) = C.destroy s f (fun i => φ (σ.symm i)) l
  exact Fintype.sum_equiv (σ.trans (.subRight l)) _ _ (by simp)

/-- There are no more pairs than quasiparticles of one species, times the room for the other. -/
theorem sum_couple_le (hf : IsOrbital f a) (hg : IsOrbital g b) (hN : ∑ k, C.occupation Ψ s k ≤ N)
    (r) (σ : G ≃ G) : ∑ q, ‖star (C.couple s r f g (σ q)) Ψ‖ ^ 2 ≤ b * N := by
  grw [← C.pauli_le hg (sum_norm_smul_le hf.le hN) r (.neg G)]
  --> ⊢ … ≤ ∑ l, ‖∑ q, ↑(g ((Equiv.neg G) q - l)) • (C.a (r, (Equiv.neg G) q - l)) (↑(f q) • (C.a (s, q)) Ψ)‖ ^ 2
  refine (Fintype.sum_equiv (σ.trans (.neg G)) _ _ ?_).le
  --> ⊢ ∀ (x : G), ‖(star (C.couple s r f g (σ x))) Ψ‖ ^ 2 = ‖∑ q, ↑(g ((Equiv.neg G) q - (σ.trans (Equiv.neg G)) x)) • (C.a (r, (Equiv.neg G) q - (σ.trans (Equiv.neg G)) x)) (↑(f q) • (C.a (s, q)) Ψ)‖ ^ 2
  simp [-Complex.coe_smul, star_pair_apply, neg_add_eq_sub, smul_smul, mul_comm]

section

variable (hf : IsOrbital f a) (hg : IsOrbital g b) (hf' : IsOrbital f' a) (hg' : IsOrbital g' b)
  (σ : G ≃ G)
include hf hg hf' hg'

/-- The blocking terms are a bounded matrix. -/
theorem matrixLe_blocking (s) : MatrixLe (C.blocking s f g f' g' σ) a := fun φ ψ N hφ hψ => by
  --> ⊢ ‖∑ q, ∑ p, ⟪φ q, (C.blocking s f g f' g' σ q p) (ψ p)⟫‖ ≤ a * N
  grw [← one_mul (a * N), ← norm_sum_inner_le (u := fun l => g l * g' l)
    (fun l => by grw [abs_mul, hg.le, hg'.le, one_mul]) zero_le_one (C.pauli_le hf' hφ s σ)
    (C.pauli_le hf hψ s σ)]
  --> ⊢ … ≤ ‖∑ q, ↑(g q * g' q) * ⟪∑ q_1, ↑(f' (σ q_1 - q)) • (C.a (s, σ q_1 - q)) (φ q_1), ∑ q_1, ↑(f (σ q_1 - q)) • (C.a (s, σ q_1 - q)) (ψ q_1)⟫‖
  simp only [sum_inner]
  --> ⊢ … ≤ ‖∑ x, ↑(g x * g' x) * ∑ i, ⟪↑(f' (σ i - x)) • (C.a (s, σ i - x)) (φ i), ∑ q, ↑(f (σ q - x)) • (C.a (s, σ q - x)) (ψ q)⟫‖
  simp only [blocking, _root_.sum_apply, inner_sum, mul_sum]
  --> ⊢ ‖∑ x, ∑ x_1, ∑ i, ⟪φ x, (↑(g i * g' i * f' (σ x - i) * f (σ x_1 - i)) • (star (C.a (s, σ x - i)) * C.a (s, σ x_1 - i))) (ψ x_1)⟫‖ ≤ ‖∑ x, ∑ x_1, ∑ i, ↑(g x * g' x) * ⟪↑(f' (σ x_1 - x)) • (C.a (s, σ x_1 - x)) (φ x_1), ↑(f (σ i - x)) • (C.a (s, σ i - x)) (ψ i)⟫‖
  rw [sum_comm_cycle]
  --> ⊢ ‖∑ z, ∑ x, ∑ y, ⟪φ x, (↑(g z * g' z * f' (σ x - z) * f (σ y - z)) • (star (C.a (s, σ x - z)) * C.a (s, σ y - z))) (ψ y)⟫‖ ≤ …
  refine le_of_eq ?_
  --> ⊢ ‖∑ z, ∑ x, ∑ y, ⟪φ x, (↑(g z * g' z * f' (σ x - z) * f (σ y - z)) • (star (C.a (s, σ x - z)) * C.a (s, σ y - z))) (ψ y)⟫‖ = ‖∑ x, ∑ x_1, ∑ i, ↑(g x * g' x) * ⟪↑(f' (σ x_1 - x)) • (C.a (s, σ x_1 - x)) (φ x_1), ↑(f (σ i - x)) • (C.a (s, σ i - x)) (ψ i)⟫‖
  congr! 4
  --> x✝² : G;  a✝² : x✝² ∈ univ;  x✝¹ : G;  a✝¹ : x✝¹ ∈ univ;  x✝ : G;  a✝ : x✝ ∈ univ
  --> ⊢ ⟪φ x✝¹, (↑(g x✝² * g' x✝² * f' (σ x✝¹ - x✝²) * f (σ x✝ - x✝²)) • (star (C.a (s, σ x✝¹ - x✝²)) * C.a (s, σ x✝ - x✝²))) (ψ x✝)⟫ = ↑(g x✝² * g' x✝²) * ⟪↑(f' (σ x✝¹ - x✝²)) • (C.a (s, σ x✝¹ - x✝²)) (φ x✝¹), ↑(f (σ x✝ - x✝²)) • (C.a (s, σ x✝ - x✝²)) (ψ x✝)⟫
  simp [-Complex.coe_smul, inner_smul_left, inner_smul_right, inner_star_apply]
  --> ⊢ ↑(g x✝²) * ↑(g' x✝²) * ↑(f' (σ x✝¹ - x✝²)) * ↑(f (σ x✝ - x✝²)) * ⟪(C.a (s, σ x✝¹ - x✝²)) (φ x✝¹), (C.a (s, σ x✝ - x✝²)) (ψ x✝)⟫ = ↑(g x✝²) * ↑(g' x✝²) * (↑(f (σ x✝ - x✝²)) * (↑(f' (σ x✝¹ - x✝²)) * ⟪(C.a (s, σ x✝¹ - x✝²)) (φ x✝¹), (C.a (s, σ x✝ - x✝²)) (ψ x✝)⟫))
  ring

/-- A blocking term needs a quasiparticle, so `N` bounds its mean. That remains true if we multiply
each entry by that of a bounded matrix `M`, which acts on other species. -/
theorem totalMean_blocking_le (hu : ∀ q, |u q| ≤ 1) (hN : ∑ k, C.occupation Ψ s k ≤ N)
    (hM : MatrixLe M c) (comm : ∀ q p y, C.IsLeg s y → Commute (M q p) y) :
    ‖totalMean u Ψ (C.blocking s f g f' g' σ * M)‖ ≤ b * (c * N) := by
  have found {f} (hf : IsOrbital f a) (l) :=
    ((σ.trans (.subRight l)).sum_comp _).trans_le (sum_norm_smul_le hf.le hN)
  --> found : ∀ {f : G → ℝ}, IsOrbital f a → ∀ (l : G), ∑ i, ‖↑(f ((σ.trans (Equiv.subRight l)) i)) • (C.a (s, (σ.trans (Equiv.subRight l)) i)) Ψ‖ ^ 2 ≤ N
  have each (l) := hM (sum_norm_smul_le hu (found hf' l)) (found hf l)
  --> each : ∀ (l : G), ‖∑ q, ∑ p, ⟪↑(u q) • ↑(f' ((σ.trans (Equiv.subRight l)) q)) • (C.a (s, (σ.trans (Equiv.subRight l)) q)) Ψ, (M q p) (↑(f ((σ.trans (Equiv.subRight l)) p)) • (C.a (s, (σ.trans (Equiv.subRight l)) p)) Ψ)⟫‖ ≤ c * N
  have := (norm_nonneg _).trans (each 0)
  --> this : 0 ≤ c * N
  grw [← hg.overlap hg', sum_mul]
  --> ⊢ ‖(totalMean u Ψ) (C.blocking s f g f' g' σ * M)‖ ≤ ∑ i, |g i * g' i| * (c * N)
  refine le_of_eq_of_le (congrArg _ ?_)
    (norm_sum_le_of_le _ fun l _ => norm_mul_le_of_le (Complex.norm_real _).le (each l))
  --> ⊢ … = ∑ b, ↑(g b * g' b) * ∑ q, ∑ p, ⟪↑(u q) • ↑(f' ((σ.trans (Equiv.subRight b)) q)) • (C.a (s, (σ.trans (Equiv.subRight b)) q)) Ψ, (M q p) (↑(f ((σ.trans (Equiv.subRight b)) p)) • (C.a (s, (σ.trans (Equiv.subRight b)) p)) Ψ)⟫
  have pass (q p k) : M q p (C.a (s, k) Ψ) = C.a (s, k) (M q p Ψ) :=
    congr($((comm q p _ ⟨k, .inl rfl⟩).eq) Ψ)
  simp only [totalMean, AddMonoidHom.mk'_apply, Pi.mul_apply, mul_apply_eq_comp, blocking,
    _root_.sum_apply, inner_sum, mul_sum]
  --> ⊢ ∑ x, ∑ x_1, ∑ i, ↑(u x) * ⟪Ψ, (↑(g i * g' i * f' (σ x - i) * f (σ x_1 - i)) • (star (C.a (s, σ x - i)) * C.a (s, σ x_1 - i))) ((M x x_1) Ψ)⟫ = ∑ x, ∑ x_1, ∑ i, ↑(g x * g' x) * ⟪↑(u x_1) • ↑(f' ((σ.trans (Equiv.subRight x)) x_1)) • (C.a (s, (σ.trans (Equiv.subRight x)) x_1)) Ψ, (M x_1 i) (↑(f ((σ.trans (Equiv.subRight x)) i)) • (C.a (s, (σ.trans (Equiv.subRight x)) i)) Ψ)⟫
  rw [sum_comm_cycle]
  --> ⊢ ∑ z, ∑ x, ∑ y, ↑(u x) * ⟪Ψ, (↑(g z * g' z * f' (σ x - z) * f (σ y - z)) • (star (C.a (s, σ x - z)) * C.a (s, σ y - z))) ((M x y) Ψ)⟫ = …
  congr! 3
  --> x✝² : G;  a✝² : x✝² ∈ univ;  x✝¹ : G;  a✝¹ : x✝¹ ∈ univ;  x✝ : G;  a✝ : x✝ ∈ univ
  --> ⊢ ↑(u x✝¹) * ⟪Ψ, (↑(g x✝² * g' x✝² * f' (σ x✝¹ - x✝²) * f (σ x✝ - x✝²)) • (star (C.a (s, σ x✝¹ - x✝²)) * C.a (s, σ x✝ - x✝²))) ((M x✝¹ x✝) Ψ)⟫ = ↑(g x✝² * g' x✝²) * ⟪↑(u x✝¹) • ↑(f' ((σ.trans (Equiv.subRight x✝²)) x✝¹)) • (C.a (s, (σ.trans (Equiv.subRight x✝²)) x✝¹)) Ψ, (M x✝¹ x✝) (↑(f ((σ.trans (Equiv.subRight x✝²)) x✝)) • (C.a (s, (σ.trans (Equiv.subRight x✝²)) x✝)) Ψ)⟫
  simp [-Complex.coe_smul, inner_smul_right, inner_star_apply, pass]
  --> ⊢ ↑(u x✝¹) * (↑(g x✝²) * ↑(g' x✝²) * ↑(f' (σ x✝¹ - x✝²)) * ↑(f (σ x✝ - x✝²)) * ⟪(C.a (s, σ x✝¹ - x✝²)) Ψ, (C.a (s, σ x✝ - x✝²)) ((M x✝¹ x✝) Ψ)⟫) = ↑(g x✝²) * ↑(g' x✝²) * (↑(f (σ x✝ - x✝²)) * (⟪(C.a (s, σ x✝¹ - x✝²)) Ψ, (C.a (s, σ x✝ - x✝²)) ((M x✝¹ x✝) Ψ)⟫ * ↑(f' (σ x✝¹ - x✝²)) * ↑(u x✝¹)))
  ring

end

/-! ### Two double excitations -/

/-- Creates a pair of each spin, with the total momentum `P` and a weight for that of the first. -/
def double (w : Fin 4 → G → ℝ) (u : G → ℝ) (P : G) : E →L[ℂ] E :=
  ∑ q, (u q : ℂ) • (C.couple 0 1 (w 0) (w 1) q * C.couple 2 3 (w 2) (w 3) (P - q))

/-- Without a weight, the two pairs are created at the same point. -/
theorem double_one (w P) : C.double w 1 P Ψ = C.quartet w Ψ P := by
  simp only [Quasiparticles.quartet, Quasiparticles.triple, LinearMap.comp_apply, zero_add, double,
    C.create_apply 0, C.create_apply 1, create_create, _root_.sum_apply, Pi.one_apply, map_sum,
    Complex.ofReal_one, one_smul, mul_apply_eq_comp, C.pair_apply 0, smul_sum]
  --> ⊢ ∑ x, ∑ k, ↑(w 0 k * w 1 (x - k)) • (star (C.a (0, k))) ((star (C.a (1, x - k))) ((C.couple 2 3 (w 2) (w 3) (P - x)) Ψ)) = ∑ x, ∑ x_1, ↑(w 0 x) • (star (C.a (0, x))) (↑(w 1 x_1) • (star (C.a (1, x_1))) ((C.pair 2 3 (P - x - x_1) fun k => w 2 k * w 3 (P - x - x_1 - k)) Ψ))
  rw [sum_sum_shift, sum_comm]
  --> ⊢ ∑ y, ∑ x, ↑(w 0 y * w 1 (x + y - y)) • (star (C.a (0, y))) ((star (C.a (1, x + y - y))) ((C.couple 2 3 (w 2) (w 3) (P - (x + y))) Ψ)) = …
  simp [couple, mul_smul, sub_sub, add_comm]

/-- The commutator of two products, whose first factors commute with the second ones. -/
theorem commutator_mul {A : Type*} [Ring A] {b c β γ : A} (bc : Commute b c) (bγ : Commute b γ)
    (βc : Commute β c) (βγ : Commute β γ) :
    c * b * (β * γ) - β * γ * (c * b) =
      (b * β - β * b) * (c * γ - γ * c) + β * (c * γ - γ * c) * b + γ * (b * β - β * b) * c := by
  simp only [mul_sub, sub_mul, mul_assoc, bc.eq, bγ.eq, βc.eq, βγ.eq, bc.left_comm, bγ.left_comm,
    βc.left_comm, βγ.left_comm]
  --> ⊢ c * (γ * (b * β)) - γ * (c * (β * b)) = c * (γ * (b * β)) - c * (γ * (β * b)) - (γ * (c * (b * β)) - γ * (c * (β * b))) + (c * (γ * (β * b)) - γ * (c * (β * b))) + (γ * (c * (b * β)) - γ * (c * (β * b)))
  abel

/-- **Double excitations are nearly bosons.** There is room for `a` electrons and `b` holes of each
spin, and the state has at most `N` of each. -/
theorem double_commutator {w w' : Fin 4 → G → ℝ} (hw : ∀ s, IsOrbital (w s) (![a, b, a, b] s))
    (hw' : ∀ s, IsOrbital (w' s) (![a, b, a, b] s)) (hu : ∀ q, |u q| ≤ 1) (one : ‖Ψ‖ = 1)
    (hN : ∀ s, ∑ k, C.occupation Ψ s k ≤ N) (P : G) :
    letI overlap (s r q) := ∑ k, w s k * w' s k * (w r (q - k) * w' r (q - k))
    |⟪C.double w 1 P Ψ, C.double w' u P Ψ⟫.re -
        ⟪star (C.double w' u P) Ψ, star (C.double w 1 P) Ψ⟫.re -
        ∑ q, u q * (overlap 0 1 q * overlap 2 3 (P - q))| ≤
      (6 * a * b + 8 * b ^ 2) * N := by
  -- The commutator of two pairs is `full`, which is the bosonic part `δ` less two blocking terms
  -- `B`. By `commutator_mul`, we need the product of one for each spin, and two terms in which one
  -- of them stands `between` pairs of the other spin.
  let σ := Equiv.subLeft P
  let δ (s r) := bosonic (E := E) (w s) (w r) (w' s) (w' r)
  let B (s r) := C.blocking s (w s) (w r) (w' s) (w' r)
  let full (s r σ) := δ s r σ - B r s σ - B s r σ
  let between (s r) (σ : G ≃ G) (M : G → G → E →L[ℂ] E) (q p) :=
    C.couple s r (w' s) (w' r) (σ q) * M q p * star (C.couple s r (w s) (w r) (σ p))
  have δ_le (s r) := matrixLe_bosonic (E := E) (hw s) (hw r) (hw' s) (hw' r)
  --> δ_le : ∀ (s r : Fin 4) (σ : G ≃ G), MatrixLe (bosonic (w s) (w r) (w' s) (w' r) σ) (![a, b, a, b] r)
  have B_le (s r σ) := C.matrixLe_blocking (hw s) (hw r) (hw' s) (hw' r) σ s
  --> B_le : ∀ (s r : Fin 4) (σ : G ≃ G), MatrixLe (C.blocking s (w s) (w r) (w' s) (w' r) σ) (![a, b, a, b] s)
  have part_le (s r σ) := (δ_le s r σ).sub (B_le r s σ)
  --> part_le : ∀ (s r : Fin 4) (σ : G ≃ G), MatrixLe (bosonic (w s) (w r) (w' s) (w' r) σ - C.blocking r (w r) (w s) (w' r) (w' s) σ) (![a, b, a, b] r + ![a, b, a, b] r)
  have full_le (s r σ) := (part_le s r σ).sub (B_le s r σ)
  --> full_le : ∀ (s r : Fin 4) (σ : G ≃ G), MatrixLe (bosonic (w s) (w r) (w' s) (w' r) σ - C.blocking r (w r) (w s) (w' r) (w' s) σ - C.blocking s (w s) (w r) (w' s) (w' r) σ) (![a, b, a, b] r + ![a, b, a, b] r + ![a, b, a, b] s)
  have δ_comm {s r σ q p y} : Commute (δ s r σ q p) y := by
    simp only [δ, bosonic]; split; /-> h✝ : q = p  ⊢ Commute (↑(∑ k, w s k * w' s k * (w r (σ q - k) * w' r (σ q - k))) • 1) y -/ exacts [.smul_left (.one_left _) _, .zero_left _]
  have quadratic (s r σ q p) : C.IsQuadratic s s (B s r σ q p) := C.isQuadratic_blocking ..
  have blocked (s r σ) {M c} :=
    C.totalMean_blocking_le (M := M) (c := c) (hw s) (hw r) (hw' s) (hw' r) σ hu (hN s)
  --> blocked : ∀ (s r : Fin 4) (σ : G ≃ G) {M : G → G → E →L[ℂ] E} {c : ℝ}, MatrixLe M c → (∀ (q p : G) (y : E →L[ℂ] E), C.IsLeg s y → Commute (M q p) y) → ‖(totalMean u Ψ) (C.blocking s (w s) (w r) (w' s) (w' r) σ * M)‖ ≤ ![a, b, a, b] r * (c * N)
  have paired (s r σ) {M c} (h : MatrixLe M c) : ‖totalMean u Ψ (between s r σ M)‖ ≤ _ :=
    le_of_eq_of_le (by simp [-Complex.coe_smul, totalMean, between, inner_star_apply, mul_comm])
      (h (sum_norm_smul_le hu (C.sum_couple_le (hw' s) (hw' r) (hN s) r σ))
        (C.sum_couple_le (hw s) (hw r) (hN s) r σ))
  -- In a product of two blocking terms, we count the electrons if we can.
  --> paired : ∀ (s r : Fin 4) (σ : G ≃ G) {M : G → G → E →L[ℂ] E} {c : ℝ}, MatrixLe M c → ‖(totalMean u Ψ) (between s r σ M)‖ ≤ c * (![a, b, a, b] r * N)
  have product : full 0 1 1 * full 2 3 σ - δ 0 1 1 * δ 2 3 σ =
      -(B 0 1 1 * full 2 3 σ +
        B 2 3 σ * (δ 0 1 1 - B 1 0 1) + B 1 0 1 * (δ 2 3 σ - B 3 2 σ) + B 3 2 σ * δ 0 1 1) := by
    funext q p
    --> q p : G  ⊢ (full 0 1 1 * full 2 3 σ - δ 0 1 1 * δ 2 3 σ) q p = (-…) q p
    simp only [full, mul_sub, sub_mul, Pi.sub_apply, Pi.add_apply, Pi.neg_apply, Pi.mul_apply,
      (δ_comm (s := 0)).eq, ((quadratic 1 0 1 q p).commute (quadratic 2 3 σ q p)).eq]
    abel
  replace product : ‖totalMean u Ψ (full 0 1 1 * full 2 3 σ - δ 0 1 1 * δ 2 3 σ)‖ ≤
      (4 * a * b + 4 * b ^ 2) * N := by
    grw [product, map_neg, norm_neg, map_add, map_add, map_add, norm_add₄_le]
    --> ⊢ ‖(totalMean u Ψ) (B 0 1 1 * full 2 3 σ)‖ + ‖(totalMean u Ψ) (B 2 3 σ * (δ 0 1 1 - B 1 0 1))‖ + ‖(totalMean u Ψ) (B 1 0 1 * (δ 2 3 σ - B 3 2 σ))‖ + ‖(totalMean u Ψ) (B 3 2 σ * δ 0 1 1)‖ ≤ (4 * a * b + 4 * b ^ 2) * N
    refine (add_le_add (add_le_add_three (blocked 0 1 1 (full_le ..) ?_)
        (blocked 2 3 σ (part_le ..) ?_) (blocked 1 0 1 (part_le ..) ?_))
      (blocked 3 2 σ (δ_le _ _ _) ?_)).trans_eq (by simp; /-> ⊢ b * ((b + b + a) * N) + b * ((b + b) * N) + a * ((b + b) * N) + a * (b * N) = (4 * a * b + 4 * b ^ 2) * N -/ ring)
    --> ⊢ ∀ (q p : G) (y : E →L[ℂ] E), C.IsLeg 0 y → Commute ((bosonic (w 2) (w 3) (w' 2) (w' 3) σ - C.blocking 3 (w 3) (w 2) (w' 3) (w' 2) σ - C.blocking 2 (w 2) (w 3) (w' 2) (w' 3) σ) q p) y
    all_goals
      intro q p y leg
      repeat refine .sub_left ?_ ((quadratic ..).commute_leg leg)
      exact δ_comm
  -- In the other two terms, a whole pair is destroyed.
  refine le_of_eq_of_le (congrArg _ ?_) ((Complex.abs_re_le_norm _).trans
    ((norm_add_le_of_le (norm_add_le_of_le product (paired 0 1 1 (full_le 2 3 σ)))
      (paired 2 3 σ (full_le 0 1 1))).trans_eq (by simp; /-> ⊢ (4 * a * b + 4 * b ^ 2) * N + (b + b + a) * (b * N) + (b + b + a) * (b * N) = (6 * a * b + 8 * b ^ 2) * N -/ ring)))
  -- It remains to recognise the commutator, and its value in the vacuum.
  --> ⊢ … = ((totalMean u Ψ) (full 0 1 1 * full 2 3 σ - δ 0 1 1 * δ 2 3 σ) + (totalMean u Ψ) (between 0 1 1 (bosonic (w 2) (w 3) (w' 2) (w' 3) σ - C.blocking 3 (w 3) (w 2) (w' 3) (w' 2) σ - C.blocking 2 (w 2) (w 3) (w' 2) (w' 3) σ)) + (totalMean u Ψ) (between 2 3 σ (bosonic (w 0) (w 1) (w' 0) (w' 1) 1 - C.blocking 1 (w 1) (w 0) (w' 1) (w' 0) 1 - C.blocking 0 (w 0) (w 1) (w' 0) (w' 1) 1))).re
  rw [← Complex.sub_re, ← Complex.ofReal_re (∑ _, _), ← Complex.sub_re, map_sub, sub_add_eq_add_sub,
    sub_add_eq_add_sub, ← map_add, ← map_add]
  --> ⊢ (… - … - ↑(∑ x, u x * (… 0 1 x * … 2 3 (P - x)))).re = ((totalMean u Ψ) (full 0 1 1 * full 2 3 σ + between 0 1 1 … + between 2 3 σ …) - (totalMean u Ψ) (δ 0 1 1 * δ 2 3 σ)).re
  congr 2
  · rw [← (inner_star_apply ..).2, (inner_star_apply ..).1, ← inner_sub_right, ← mul_apply_eq_comp,
      ← mul_apply_eq_comp, ← sub_apply, double.eq_1 _ w', mul_sum, sum_mul]
    --> ⊢ ⟪Ψ, (∑ i, star (C.double w 1 P) * ↑(u i) • (C.couple 0 1 (w' 0) (w' 1) i * C.couple 2 3 (w' 2) (w' 3) (P - i)) - ∑ i, ↑(u i) • (C.couple 0 1 (w' 0) (w' 1) i * C.couple 2 3 (w' 2) (w' 3) (P - i)) * star (C.double w 1 P)) Ψ⟫ = …
    simp only [double, star_sum, mul_sum, sum_mul, ← sum_sub_distrib, _root_.sum_apply, inner_sum]
    --> ⊢ ∑ x, ∑ i, ⟪Ψ, (star (↑(1 i) • (C.couple 0 1 (w 0) (w 1) i * C.couple 2 3 (w 2) (w 3) (P - i))) * ↑(u x) • (C.couple 0 1 (w' 0) (w' 1) x * C.couple 2 3 (w' 2) (w' 3) (P - x)) - ↑(u x) • (C.couple 0 1 (w' 0) (w' 1) x * C.couple 2 3 (w' 2) (w' 3) (P - x)) * star (↑(1 i) • (C.couple 0 1 (w 0) (w 1) i * C.couple 2 3 (w 2) (w 3) (P - i)))) Ψ⟫ = …
    refine sum_congr rfl fun q _ => sum_congr rfl fun p _ => ?_
    --> q : G;  x✝¹ : q ∈ univ;  p : G;  x✝ : p ∈ univ
    --> ⊢ ⟪Ψ, (star (↑(1 p) • (C.couple 0 1 (w 0) (w 1) p * C.couple 2 3 (w 2) (w 3) (P - p))) * ↑(u q) • (C.couple 0 1 (w' 0) (w' 1) q * C.couple 2 3 (w' 2) (w' 3) (P - q)) - ↑(u q) • (C.couple 0 1 (w' 0) (w' 1) q * C.couple 2 3 (w' 2) (w' 3) (P - q)) * star (↑(1 p) • (C.couple 0 1 (w 0) (w 1) p * C.couple 2 3 (w 2) (w 3) (P - p)))) Ψ⟫ = ↑(u q) * ⟪Ψ, (… q p) Ψ⟫
    have up (q y) := C.isQuadratic_pair 0 1 q y
    --> up : ∀ (q : G) (y : G → ℝ), C.IsQuadratic 0 1 (C.pair 0 1 q y) ∧ C.IsQuadratic 1 0 (star (C.pair 0 1 q y))
    have down (q y) := C.isQuadratic_pair 2 3 q y
    --> down : ∀ (q : G) (y : G → ℝ), C.IsQuadratic 2 3 (C.pair 2 3 q y) ∧ C.IsQuadratic 3 2 (star (C.pair 2 3 q y))
    simp (disch := decide) only [Pi.add_apply, Pi.mul_apply, Pi.sub_apply, between, full, δ, B,
      couple_commutator]
    rw [← commutator_mul ((up ..).2.commute (down ..).2) ((up ..).2.commute (down ..).1)
      ((up ..).1.commute (down ..).2) ((up ..).1.commute (down ..).1)]
    simp [-Complex.coe_smul, σ, mul_sub, inner_sub_right, inner_smul_right]
  --> ⊢ … = (totalMean u Ψ) (δ 0 1 1 * δ 2 3 σ)
  · refine (Complex.ofReal_sum ..).trans (sum_congr rfl fun q _ => .symm ?_)
    --> q : G;  x✝ : q ∈ univ
    --> ⊢ ∑ p, ↑(u q) * ⟪Ψ, ((δ 0 1 1 * δ 2 3 σ) q p) Ψ⟫ = ↑(u q * (… 0 1 q * … 2 3 (P - q)))
    rw [Fintype.sum_eq_single q fun p ne => by simp [δ, bosonic, ne.symm]]
    --> ⊢ ↑(u q) * ⟪Ψ, ((δ 0 1 1 * δ 2 3 σ) q q) Ψ⟫ = …
    simp [-mul_eq_mul_left_iff, δ, bosonic, σ, one]
    --> ⊢ ↑(u q) * ((∑ x, ↑(w 2 x) * ↑(w' 2 x) * (↑(w 3 (P - q - x)) * ↑(w' 3 (P - q - x)))) * ∑ x, ↑(w 0 x) * ↑(w' 0 x) * (↑(w 1 (q - x)) * ↑(w' 1 (q - x)))) = ↑(u q) * ((∑ x, ↑(w 0 x) * ↑(w' 0 x) * (↑(w 1 (q - x)) * ↑(w' 1 (q - x)))) * ∑ x, ↑(w 2 x) * ↑(w' 2 x) * (↑(w 3 (P - q - x)) * ↑(w' 3 (P - q - x))))
    ring

end Ansatz

end Jellium.Doubles

end

end Jellium.Upper.Descent.Pairs

section Jellium.Upper.Descent.Dipoles

/-!
# A neutral excitation has only a dipole

Coulomb's potential grows like `1 / q ^ 2`. But four quasiparticles at a point are neutral, so their
charge contains a difference `w (k - q) - w k`, which makes up for that. Pauli's principle can't
bound this kernel as it stands, so we choose orbitals for which it splits into simple products.

They are the *plateaus* `max (top - x ^ power) 0`, where `x` is linear in `k ^ 2`. If both momenta
lie inside one, then the difference is `q` times a polynomial (`hasPauli_inside`). If they straddle
an edge, then the amplitude itself is of order `q` (`hasPauli_layers`). The result is
`hasPauli_plateau`.
-/

open MeasureTheory Finset Jellium.Fock Jellium.Boxes

noncomputable section

namespace Jellium.Doubles

/-- **The layer cake.** To compare two weighted sums, we may compare them above each weight. -/
theorem sum_mul_le_of_layers {ι : Type*} [Fintype ι] {α β x y : ι → ℝ} (hα : ∀ i, 0 ≤ α i)
    (hβ : ∀ i, 0 ≤ β i) (h : ∀ t > 0, ∑ i with t ≤ α i, x i ≤ ∑ i with t ≤ β i, y i) :
    ∑ i, α i * x i ≤ ∑ i, β i * y i := by
  have step (α x : ι → ℝ) (i) (_ : i ∈ univ) :
      Integrable ((Set.Ioc 0 (α i)).indicator fun _ => x i) :=
    continuous_const.integrableOn_Ioc.integrable_indicator measurableSet_Ioc
  --> step : ∀ (α x : ι → ℝ), ∀ i ∈ univ, Integrable ((Set.Ioc 0 (α i)).indicator fun x_2 => x i) volume
  have le := integral_mono (integrable_finsetSum _ (step α x)) (integrable_finsetSum _ (step β y))
    fun t => by
      --> t : ℝ
      --> ⊢ ∑ i, (Set.Ioc 0 (α i)).indicator (fun x_1 => x i) t ≤ ∑ i, (Set.Ioc 0 (β i)).indicator (fun x => y i) t
      by_cases pos : 0 < t
      --> pos : 0 < t
      exacts [by simpa [Set.indicator, pos, sum_filter] using h t pos, by simp [pos]]
  --> le : ∫ (x_1 : ℝ), ∑ i, (Set.Ioc 0 (α i)).indicator (fun x_2 => x i) x_1 ≤ ∫ (x : ℝ), ∑ i, (Set.Ioc 0 (β i)).indicator (fun x => y i) x
  simpa [integral_finsetSum _ (step _ _), hα, hβ] using le

/-! ### Plateaus -/

/-- An orbital that is flat in a shell of momenta, and falls to zero at its edges. -/
structure Plateau where
  /-- The outer radius of the shell. -/
  radius : ℝ
  /-- Half the difference of its squared radii. The inner one may be imaginary. -/
  width : ℝ
  /-- The greatest amplitude. -/
  top : ℝ
  /-- The larger this even number, the steeper the edges. -/
  power : ℕ

namespace Plateau

variable (P : Plateau) (r : ℝ)

/-- A coordinate that is linear in `r ^ 2`, and runs from -1 to 1 across the shell. It stays 1
beyond the outer radius. -/
def place : ℝ := 1 - max (P.radius ^ 2 - r ^ 2) 0 / P.width

/-- The amplitude of a momentum of length `r` is the positive part of this. -/
def arch : ℝ := P.top - P.place r ^ P.power

/-- A bound on the slope of the arch, within the shell. -/
def slope : ℝ := 2 * P.power * P.radius / P.width

/-- The momentum lies in the shell. -/
def Contains : Prop := r ≤ P.radius ∧ |P.place r| ≤ 1

/-- The parameters make sense. -/
structure IsProper : Prop where
  width : 0 < P.width
  top : P.top ≤ 1
  even : Even P.power

variable {P r}

/-- Near an edge, the arch is small. -/
theorem IsProper.abs_arch_le (h : P.IsProper) {r' : ℝ} (mem : P.Contains r) (pos : 0 ≤ r)
    (pos' : 0 ≤ r') (across : ¬(0 < P.arch r ↔ 0 < P.arch r')) :
    |P.arch r| ≤ P.slope * |r - min r' P.radius| := by
  obtain ⟨_, _⟩ := And.intro h.width (pos.trans mem.1)
  --> left✝ : 0 < P.width;  right✝ : 0 ≤ P.radius
  have clamp {r} (_ : 0 ≤ r) : P.place r = 1 - (P.radius ^ 2 - min r P.radius ^ 2) / P.width := by
    obtain le | le := le_total r P.radius <;> simp [place, le, pow_le_pow_left₀ ‹_› le]
  have near : |(|P.place r| - min |P.place r'| 1)| ≤
      |r - min r' P.radius| * (P.radius + P.radius) / P.width := by
    refine le_trans (b := |P.place r - P.place r'|) (by clear clamp; grind [mem.2]) ?_
    --> ⊢ |P.place r - P.place r'| ≤ |r - min r' P.radius| * (P.radius + P.radius) / P.width
    grw [clamp pos, clamp pos', sub_sub_sub_cancel_left, ← sub_div, sub_sub_sub_cancel_left,
      sq_sub_sq, abs_div, abs_mul, abs_of_pos h.width, abs_of_nonneg (by positivity), mul_comm]
    --> ⊢ |min r P.radius - min r' P.radius| * (min r P.radius + min r' P.radius) / P.width ≤ …
    gcongr ?_ * (?_ + ?_) / _ <;> simp [mem.1]
  -- The arch changes its sign between the two radii.
  have le : |P.arch r| ≤ |(|P.place r| ^ P.power - min |P.place r'| 1 ^ P.power)| := by
    clear near clamp
    unfold arch at *
    --> across : ¬(0 < P.top - P.place r ^ P.power ↔ 0 < P.top - P.place r' ^ P.power)
    --> ⊢ |P.top - P.place r ^ P.power| ≤ ||P.place r| ^ P.power - min |P.place r'| 1 ^ P.power|
    obtain le | le := le_total |P.place r'| 1
    --> le : |P.place r'| ≤ 1
    · rw [min_eq_left le, h.even.pow_abs, h.even.pow_abs]; /-> ⊢ |P.top - P.place r ^ P.power| ≤ |P.place r ^ P.power - P.place r' ^ P.power| -/ grind
    --> le : 1 ≤ |P.place r'|
    · have := (one_le_pow₀ le).trans_eq (h.even.pow_abs _)
      --> this : 1 ≤ P.place r' ^ P.power
      rw [min_eq_right le, h.even.pow_abs, one_pow]
      --> ⊢ |P.top - P.place r ^ P.power| ≤ |P.place r ^ P.power - 1|
      grind [h.top]
  grw [le, abs_pow_sub_pow_le, near,
    pow_le_one₀ (by positivity) (max_le (by simpa using mem.2) (by simp [abs_of_nonneg]))]
  --> ⊢ |r - min r' P.radius| * (P.radius + P.radius) / P.width * ↑P.power * 1 ≤ P.slope * |r - min r' P.radius|
  exact le_of_eq (by unfold slope; /-> ⊢ … = 2 * ↑P.power * P.radius / P.width * |r - min r' P.radius| -/ ring)

end Plateau

namespace Ansatz

variable {G E : Type*} [AddCommGroup G] [Fintype G] [DecidableEq G] [NormedAddCommGroup E]
  [InnerProductSpace ℂ E] [CompleteSpace E] (C : Ansatz G E) (s : Fin 4) {v : G → ℝ} {a c : ℝ}

/-! ### Pauli's principle with a potential -/

/-- Pauli's principle holds with the constant `c` for an orbital `F · q` that depends on the total
momentum, if we weigh that by `v`. -/
def HasPauli (v : G → ℝ) (F : G → G → ℝ) (c : ℝ) : Prop :=
  ∀ φ : G → E, ∑ q, v q * ‖∑ k, (F k q : ℂ) • C.a (s, k) (φ (k - q))‖ ^ 2 ≤ c * ∑ q, ‖φ q‖ ^ 2

/-- Pauli's principle for an orbital that doesn't depend on the total momentum. -/
theorem sum_destroy_le (f : G → ℝ) (φ : G → E) :
    ∑ q, ‖∑ k, (f k : ℂ) • C.a (s, k) (φ (k - q))‖ ^ 2 ≤ (∑ k, f k ^ 2) * ∑ q, ‖φ q‖ ^ 2 := by
  rw [← sum_opposite]; /-> ⊢ ∑ q, ‖∑ k, ↑(f k) • (C.a (s, k)) (φ (k - -q))‖ ^ 2 ≤ (∑ k, f k ^ 2) * ∑ q, ‖φ q‖ ^ 2 -/ simpa [Quasiparticles.destroy, add_comm] using C.destroy_le s f φ

variable (hv : ∀ q, 0 ≤ v q)
include hv

omit [AddCommGroup G] [DecidableEq G] [InnerProductSpace ℂ E] [CompleteSpace E] in
/-- The square of a sum of `n` terms is at most `n` times the sum of their squares. -/
theorem sum_mul_norm_sum_le {n : ℕ} (x : Fin n → G → E) :
    ∑ q, v q * ‖∑ i, x i q‖ ^ 2 ≤ n * ∑ i, ∑ q, v q * ‖x i q‖ ^ 2 := by
  rw [sum_comm, mul_sum]
  --> ⊢ ∑ q, v q * ‖∑ i, x i q‖ ^ 2 ≤ ∑ i, ↑n * ∑ x_1, v i * ‖x x_1 i‖ ^ 2
  refine sum_le_sum fun q _ => ?_
  --> q : G;  x✝ : q ∈ univ  ⊢ v q * ‖∑ i, x i q‖ ^ 2 ≤ ↑n * ∑ x_1, v q * ‖x x_1 q‖ ^ 2
  have := hv q
  --> this : 0 ≤ v q
  grw [norm_sum_le, sq_sum_le_card_mul_sum_sq, ← mul_sum, mul_left_comm]
  --> ⊢ ↑(#univ) * (v q * ∑ i, ‖x i q‖ ^ 2) ≤ ↑n * (v q * ∑ i, ‖x i q‖ ^ 2)
  simp

/-- Pauli's principle for a sum of products, in which each factor depends on only one of the momenta
`q`, `k` and `k - q`. -/
theorem hasPauli_products {ι : Type*} [Fintype ι] {α f g : ι → G → ℝ}
    (hα : ∀ q, v q * ∑ i, α i q ^ 2 ≤ a) (mass : ∀ l, ∑ k, ∑ i, (f i k * g i l) ^ 2 ≤ c) :
    C.HasPauli s v (fun k q => ∑ i, α i q * (f i k * g i (k - q))) (a * c) := fun φ => by
  --> ⊢ ∑ q, v q * ‖∑ k, ↑((fun k q => ∑ i, α i q * (f i k * g i (k - q))) k q) • (C.a (s, k)) (φ (k - q))‖ ^ 2 ≤ a * c * ∑ q, ‖φ q‖ ^ 2
  have : 0 ≤ a := (hα 0).trans' (by positivity [hv 0])
  have schwarz (q) (x : ι → E) : v q * ‖∑ i, (α i q : ℂ) • x i‖ ^ 2 ≤ a * ∑ i, ‖x i‖ ^ 2 := by
    have := hv q
    --> this : 0 ≤ v q
    grw [norm_sum_le_of_le _ fun _ _ => norm_smul_le .., sum_mul_sq_le_sq_mul_sq, ← hα q]
    --> ⊢ v q * ((∑ i, ‖↑(α i q)‖ ^ 2) * ∑ i, ‖x i‖ ^ 2) ≤ (v q * ∑ i, α i q ^ 2) * ∑ i, ‖x i‖ ^ 2
    simp [mul_assoc]
  refine le_of_eq_of_le ?_ ((sum_le_sum (s := univ) fun q _ =>
    schwarz q fun i => ∑ k, (f i k : ℂ) • C.a (s, k) ((g i (k - q) : ℂ) • φ (k - q))).trans ?_)
  --> ⊢ … = ∑ i, v i * ‖∑ i_1, ↑(α i_1 i) • ∑ k, ↑(f i_1 k) • (C.a (s, k)) (↑(g i_1 (k - i)) • φ (k - i))‖ ^ 2
  · push_cast; /-> ⊢ ∑ x, v x * ‖∑ x_1, (∑ x_2, ↑(α x_2 x) * (↑(f x_2 x_1) * ↑(g x_2 (x_1 - x)))) • (C.a (s, x_1)) (φ (x_1 - x))‖ ^ 2 = … -/ simp only [sum_smul, smul_sum, mul_smul, map_smul, sum_comm (s := (univ : Finset ι))]
  --> ⊢ ∑ i, a * ∑ i_1, ‖∑ k, ↑(f i_1 k) • (C.a (s, k)) (↑(g i_1 (k - i)) • φ (k - i))‖ ^ 2 ≤ a * c * ∑ q, ‖φ q‖ ^ 2
  grw [← mul_sum, sum_comm, sum_le_sum fun i _ => C.sum_destroy_le s _ fun l => (g i l : ℂ) • φ l,
    mul_assoc]
  --> ⊢ a * ∑ i, (∑ k, f i k ^ 2) * ∑ q, ‖↑(g i q) • φ q‖ ^ 2 ≤ a * (c * ∑ q, ‖φ q‖ ^ 2)
  gcongr a * ?_
  --> ⊢ ∑ i, (∑ k, f i k ^ 2) * ∑ q, ‖↑(g i q) • φ q‖ ^ 2 ≤ c * ∑ q, ‖φ q‖ ^ 2
  simp only [mul_sum, norm_ofReal_smul_sq]
  --> ⊢ ∑ x, ∑ i, (∑ k, f x k ^ 2) * (g x i ^ 2 * ‖φ i‖ ^ 2) ≤ ∑ i, c * ‖φ i‖ ^ 2
  refine sum_comm.trans_le (sum_le_sum fun l _ => ?_)
  --> l : G;  x✝ : l ∈ univ  ⊢ ∑ x, (∑ k, f x k ^ 2) * (g x l ^ 2 * ‖φ l‖ ^ 2) ≤ c * ‖φ l‖ ^ 2
  grw [← mass l, sum_comm]
  --> ⊢ ∑ x, (∑ k, f x k ^ 2) * (g x l ^ 2 * ‖φ l‖ ^ 2) ≤ (∑ y, ∑ x, (f y x * g y l) ^ 2) * ‖φ l‖ ^ 2
  simp only [sum_mul, mul_pow, mul_assoc, le_rfl]

/-- **Hardy's inequality.** The potential may be large where only small amplitudes contribute. -/
theorem hasPauli_layers {f b : G → ℝ} (p : G → Prop) [DecidablePred p] (hb : ∀ k, 0 ≤ b k)
    (le : ∀ k q, p (k - q) → v q * f k ^ 2 ≤ b k) :
    C.HasPauli s v (fun k q => if p (k - q) then f k else 0) (∑ k, b k) := fun φ => by
  --> ⊢ ∑ q, v q * ‖∑ k, ↑((fun k q => if p (k - q) then f k else 0) k q) • (C.a (s, k)) (φ (k - q))‖ ^ 2 ≤ (∑ k, b k) * ∑ q, ‖φ q‖ ^ 2
  refine (sum_mul_le_of_layers (β := fun k => b k / f k ^ 2) (y := (f · ^ 2 * ∑ q, ‖φ q‖ ^ 2)) hv
    (fun k => by positivity [hb k]) fun t _ => ?_).trans ?_
  --> t : ℝ;  x✝ : t > 0
  --> ⊢ ∑ i with t ≤ v i, ‖∑ k, ↑(… k i) • (C.a (s, k)) (φ (k - i))‖ ^ 2 ≤ ∑ i with t ≤ b i / f i ^ 2, f i ^ 2 * ∑ q, ‖φ q‖ ^ 2
  · -- Above the level `t`, a part of the orbital is idle.
    refine ((sum_le_univ_sum_of_nonneg fun _ => sq_nonneg _).trans'
      (sum_congr rfl fun q hq => ?_).le).trans
      ((C.sum_destroy_le s (fun k => if t ≤ b k / f k ^ 2 then f k else 0)
        fun l => if p l then φ l else 0).trans ?_)
    --> q : G;  hq : q ∈ {i | t ≤ v i}
    --> ⊢ ‖∑ k, ↑(… k q) • (C.a (s, k)) (φ (k - q))‖ ^ 2 = ‖∑ k, ↑(if t ≤ b k / f k ^ 2 then f k else 0) • (C.a (s, k)) (if p (k - q) then φ (k - q) else 0)‖ ^ 2
    · congr! 3 with k
      --> k : G;  a✝ : k ∈ univ
      --> ⊢ ↑((fun k q => if p (k - q) then f k else 0) k q) • (C.a (s, k)) (φ (k - q)) = ↑(if t ≤ b k / f k ^ 2 then f k else 0) • (C.a (s, k)) (if p (k - q) then φ (k - q) else 0)
      by_cases h : p (k - q); swap; /-> h : ¬p (k - q) -/ simp [h]
      --> h : p (k - q)
      by_cases zero : f k = 0; /-> zero : f k = 0 -/ simp [zero]
      --> zero : ¬f k = 0
      simp [h, (mem_filter.1 hq).2.trans ((le_div_iff₀ (by positivity)).2 (le k q h))]
    --> ⊢ (∑ k, (if t ≤ b k / f k ^ 2 then f k else 0) ^ 2) * ∑ q, ‖if p q then φ q else 0‖ ^ 2 ≤ …
    · rw [← sum_mul, sum_filter]; /-> ⊢ … ≤ (∑ a, if t ≤ b a / f a ^ 2 then f a ^ 2 else 0) * ∑ q, ‖φ q‖ ^ 2 -/ gcongr <;> split <;> simp
  --> ⊢ ∑ i, b i / f i ^ 2 * (f i ^ 2 * ∑ q, ‖φ q‖ ^ 2) ≤ (∑ k, b k) * ∑ q, ‖φ q‖ ^ 2
  · rw [sum_mul]
    --> ⊢ ∑ i, b i / f i ^ 2 * (f i ^ 2 * ∑ q, ‖φ q‖ ^ 2) ≤ ∑ i, b i * ∑ q, ‖φ q‖ ^ 2
    refine sum_le_sum fun k _ => ?_
    --> k : G;  x✝ : k ∈ univ  ⊢ b k / f k ^ 2 * (f k ^ 2 * ∑ q, ‖φ q‖ ^ 2) ≤ b k * ∑ q, ‖φ q‖ ^ 2
    grw [← mul_assoc, div_mul_comm, mul_le_of_le_one_left (hb k) (div_self_le_one _)]

-- From here on, `χ` is the indicator of at most `M` modes, and `p` gives each mode its momentum in
-- space. The potential is at most `κ / q ^ 2`.
variable {P : Plateau} (hP : P.IsProper) {χ : G → ℝ} {p : G → Space} {κ M : ℝ}
  (coulomb : ∀ q, v q * ‖p q‖ ^ 2 ≤ κ) (mass : ∑ k, χ k ≤ M)
  (modes : ∀ k, χ k = 0 ∧ ¬0 < P.arch ‖p k‖ ∨ χ k = 1 ∧ P.Contains ‖p k‖)
  (sub : ∀ k l, ‖p k‖ ≤ P.radius → ‖p l‖ ≤ P.radius → p (k - l) = p k - p l)
include coulomb mass modes sub

/-- Within the shell, the difference of the polynomials is divisible by the momentum. -/
theorem hasPauli_inside :
    C.HasPauli s v
      (fun k q => if 0 < P.arch ‖p (k - q)‖ then χ k * (P.arch ‖p (k - q)‖ - P.arch ‖p k‖) else 0)
      (κ * P.slope ^ 2 * M) := by
  have mem {l} (h : 0 < P.arch ‖p l‖) := ((modes l).resolve_left (·.2 h)).2
  --> mem : ∀ {l : G}, 0 < P.arch ‖p l‖ → P.Contains ‖p l‖
  have square (x : Space) : ∑ i, x i ^ 2 = ‖x‖ ^ 2 := by simp [EuclideanSpace.norm_sq_eq]
  -- With `l = k - q`, we expand the difference of two powers as a geometric sum, and
  -- `k ^ 2 - l ^ 2` as the scalar product of `q` with `k + l`. An index names a term of the sum,
  -- one of `k` and `l`, and an axis.
  convert C.hasPauli_products s hv (ι := Fin P.power × Bool × Fin 3)
    (α := fun i q => p q i.2.2 / P.width)
    (f := fun (j, b, i) k => χ k * P.place ‖p k‖ ^ j.1 * bif b then p k i else 1)
    (g := fun (j, b, i) l =>
      if 0 < P.arch ‖p l‖ then P.place ‖p l‖ ^ (P.power - 1 - j) * bif b then 1 else p l i else 0)
    (a := 2 * P.power / P.width ^ 2 * κ) (c := M * (P.power * (2 * P.radius ^ 2)))
    (fun q => ?_) (fun l => ?_) using 1
  --> ⊢ … = fun k q => ∑ i, (p q).ofLp i.2.2 / P.width * ((match i with | (j, b, i) => χ k * P.place ‖p k‖ ^ ↑j * bif b then (p k).ofLp i else 1) * match i with | (j, b, i) => if 0 < P.arch ‖p (k - q)‖ then P.place ‖p (k - q)‖ ^ (P.power - 1 - ↑j) * bif b then 1 else (p (k - q)).ofLp i else 0)
  · ext k q
    --> k q : G  ⊢ (if 0 < P.arch ‖p (k - q)‖ then … else 0) = …
    obtain hk | hk := modes k; /-> hk : χ k = 0 ∧ ¬0 < P.arch ‖p k‖ -/ simp [hk]
    --> hk : χ k = 1 ∧ P.Contains ‖p k‖
    split_ifs with h; swap; /-> h : ¬0 < P.arch ‖p (k - q)‖  ⊢ 0 = ∑ x, (p q).ofLp x.2.2 / P.width * ((match x with | (j, b, i) => …) * match x with | (j, b, i) => 0) -/ simp
    --> h : 0 < P.arch ‖p (k - q)‖
    --> ⊢ … = ∑ x, (p q).ofLp x.2.2 / P.width * ((match x with | (j, b, i) => …) * match x with | (j, b, i) => …)
    have e := sub _ _ hk.2.1 (mem h).1
    --> e : p (k - (k - q)) = p k - p (k - q)
    rw [sub_sub_cancel] at e
    --> e : p q = p k - p (k - q)
    rw [Plateau.arch, Plateau.arch, sub_sub_sub_cancel_left, ← geom_sum₂_mul, sum_range, sum_mul,
      mul_sum, Fintype.sum_prod_type]
    --> ⊢ ∑ i, χ k * (P.place ‖p k‖ ^ ↑i * P.place ‖p (k - q)‖ ^ (P.power - 1 - ↑i) * (P.place ‖p k‖ - P.place ‖p (k - q)‖)) = ∑ x, ∑ y, (p q).ofLp (x, y).2.2 / P.width * ((match (x, y) with | (j, b, i) => …) * match (x, y) with | (j, b, i) => …)
    refine sum_congr rfl fun j _ => ?_
    --> j : Fin P.power;  x✝ : j ∈ univ
    --> ⊢ χ k * (P.place ‖p k‖ ^ ↑j * … * (P.place ‖p k‖ - P.place ‖p (k - q)‖)) = ∑ y, (p q).ofLp (j, y).2.2 / P.width * ((match (j, y) with | (j, b, i) => χ k * P.place ‖p k‖ ^ ↑j * bif b then (p k).ofLp i else 1) * match (j, y) with | (j, b, i) => P.place ‖p (k - q)‖ ^ (P.power - 1 - ↑j) * …)
    rw [show P.place ‖p k‖ - P.place ‖p (k - q)‖ = (‖p k‖ ^ 2 - ‖p (k - q)‖ ^ 2) / P.width by
      simp [Plateau.place, pow_le_pow_left₀, hk.2.1, (mem h).1, ← sub_div]]
    --> ⊢ χ k * (… * ((‖p k‖ ^ 2 - ‖p (k - q)‖ ^ 2) / P.width)) = …
    simp [← square, Fintype.sum_prod_type, Fin.sum_univ_three, e]
    ring
  --> ⊢ κ * P.slope ^ 2 * M = 2 * ↑P.power / P.width ^ 2 * κ * (M * (↑P.power * (2 * P.radius ^ 2)))
  · unfold Plateau.slope; /-> ⊢ κ * (2 * ↑P.power * P.radius / P.width) ^ 2 * M = … -/ ring
  --> q : G  ⊢ v q * ∑ i, ((p q).ofLp i.2.2 / P.width) ^ 2 ≤ 2 * ↑P.power / P.width ^ 2 * κ
  · grw [← coulomb q]
    --> ⊢ v q * ∑ i, ((p q).ofLp i.2.2 / P.width) ^ 2 ≤ 2 * ↑P.power / P.width ^ 2 * (v q * ‖p q‖ ^ 2)
    exact le_of_eq (by simp [Fintype.sum_prod_type, div_pow, ← sum_div, square]; /-> ⊢ v q * (↑P.power * (2 * ‖p q‖ ^ 2) / P.width ^ 2) = 2 * ↑P.power / P.width ^ 2 * (v q * ‖p q‖ ^ 2) -/ ring)
  -- No power of the place exceeds 1.
  --> l : G
  --> ⊢ ∑ k, ∑ i, ((match i with | (j, b, i) => χ k * P.place ‖p k‖ ^ ↑j * bif b then (p k).ofLp i else 1) * match i with | (j, b, i) => if 0 < P.arch ‖p l‖ then P.place ‖p l‖ ^ (P.power - 1 - ↑j) * bif b then 1 else (p l).ofLp i else 0) ^ 2 ≤ M * (↑P.power * (2 * P.radius ^ 2))
  grw [← mass, sum_mul]
  --> ⊢ … ≤ ∑ i, χ i * (↑P.power * (2 * P.radius ^ 2))
  refine sum_le_sum fun k _ => ?_
  --> k : G;  x✝ : k ∈ univ  ⊢ … ≤ χ k * (↑P.power * (2 * P.radius ^ 2))
  obtain hk | hk := modes k; simp [hk]
  --> hk : χ k = 1 ∧ P.Contains ‖p k‖
  split_ifs with h
  swap
  --> h : ¬0 < P.arch ‖p l‖
  --> ⊢ ∑ x, ((match x with | (j, b, i) => …) * match x with | (j, b, i) => 0) ^ 2 ≤ …
  simp [hk]
  --> ⊢ 0 ≤ ↑P.power * (2 * P.radius ^ 2)
  positivity
  --> h : 0 < P.arch ‖p l‖
  --> ⊢ ∑ x, ((match x with | (j, b, i) => …) * match x with | (j, b, i) => …) ^ 2 ≤ …
  simp only [mul_pow, pow_right_comm (P.place _) _ 2, ← sq_abs (P.place _)]
  --> ⊢ ∑ x, χ k ^ 2 * (|P.place ‖p k‖| ^ 2) ^ ↑x.1 * (bif x.2.1 then (p k).ofLp x.2.2 else 1) ^ 2 * ((|P.place ‖p l‖| ^ 2) ^ (P.power - 1 - ↑x.1) * (bif x.2.1 then 1 else (p l).ofLp x.2.2) ^ 2) ≤ …
  grw [hk.2.2, (mem h).2]
  --> ⊢ ∑ x, χ k ^ 2 * (1 ^ 2) ^ ↑x.1 * … * ((1 ^ 2) ^ (P.power - 1 - ↑x.1) * …) ≤ …
  simp only [one_pow, hk.1, Fintype.sum_prod_type, Fintype.sum_bool, Bool.cond_true,
    Bool.cond_false, one_mul, mul_one, square]
  --> ⊢ ∑ x, (‖p k‖ ^ 2 + ‖p l‖ ^ 2) ≤ ↑P.power * (2 * P.radius ^ 2)
  grw [hk.2.1, (mem h).1]
  --> ⊢ ∑ x, (P.radius ^ 2 + P.radius ^ 2) ≤ ↑P.power * (2 * P.radius ^ 2)
  simp [two_mul, mul_add]

include hP

/-- **The dipole of a plateau**, if its modes `χ` lie in its shell. -/
theorem hasPauli_plateau :
    letI w (k) := max (P.arch ‖p k‖) 0
    C.HasPauli s v (fun k q => χ k * w (k - q) - w k) (6 * κ * P.slope ^ 2 * M) := fun φ => by
  --> ⊢ ∑ q, v q * ‖∑ k, ↑((fun k q => χ k * (fun k => max (P.arch ‖p k‖) 0) (k - q) - (fun k => max (P.arch ‖p k‖) 0) k) k q) • (C.a (s, k)) (φ (k - q))‖ ^ 2 ≤ 6 * κ * P.slope ^ 2 * M * ∑ q, ‖φ q‖ ^ 2
  have : 0 ≤ κ := (coulomb 0).trans' (by positivity [hv 0])
  -- Two more terms cross an edge, outwards or inwards.
  have edge (b : Bool) := C.hasPauli_layers s hv (fun l => decide (0 < P.arch ‖p l‖) ≠ b)
    (f := fun k => if decide (0 < P.arch ‖p k‖) = b then -χ k * |P.arch ‖p k‖| else 0)
    (b := fun k => κ * P.slope ^ 2 * if decide (0 < P.arch ‖p k‖) = b then χ k else 0)
    (fun k => by obtain h | h := modes k <;> rw [h.1] <;> positivity) (fun k q h => by
      --> b : Bool;  k q : G;  h : decide (0 < P.arch ‖p (k - q)‖) ≠ b
      --> ⊢ v q * (if decide (0 < P.arch ‖p k‖) = b then -χ k * |P.arch ‖p k‖| else 0) ^ 2 ≤ κ * P.slope ^ 2 * if decide (0 < P.arch ‖p k‖) = b then χ k else 0
      obtain hk | hk := modes k; simp [hk]
      --> hk : χ k = 1 ∧ P.Contains ‖p k‖
      split_ifs with e; swap; /-> e : ¬decide (0 < P.arch ‖p k‖) = b  ⊢ v q * 0 ^ 2 ≤ κ * P.slope ^ 2 * 0 -/ simp
      --> e : decide (0 < P.arch ‖p k‖) = b  ⊢ v q * (-χ k * |P.arch ‖p k‖|) ^ 2 ≤ κ * P.slope ^ 2 * χ k
      have near : |‖p k‖ - min ‖p (k - q)‖ P.radius| ≤ ‖p q‖ := by
        have le (h : ‖p q‖ ≤ P.radius) : |‖p k‖ - ‖p (k - q)‖| ≤ ‖p q‖ := by
          grw [abs_norm_sub_norm_le, sub k q hk.2.1 h, sub_sub_cancel]
        obtain ⟨-, small, -⟩ := hk
        --> small : ‖p k‖ ≤ P.radius
        clear * - le small
        grind [norm_nonneg (p k), norm_nonneg (p (k - q))]
      have := hv q
      --> this : 0 ≤ v q
      grw [hk.1, mul_pow, hP.abs_arch_le hk.2 (norm_nonneg _) (norm_nonneg (p (k - q)))
          (by simpa [← e, iff_comm] using h),
        mul_pow, near, ← coulomb q]
      --> ⊢ v q * ((-1) ^ 2 * (P.slope ^ 2 * ‖p q‖ ^ 2)) ≤ v q * ‖p q‖ ^ 2 * P.slope ^ 2 * 1
      exact le_of_eq (by ring)) φ
  --> edge : ∀ (b : Bool), ∑ q, v q * ‖∑ k, ↑((fun k q => if decide (0 < P.arch ‖p (k - q)‖) ≠ b then if decide (0 < P.arch ‖p k‖) = b then -χ k * |P.arch ‖p k‖| else 0 else 0) k q) • (C.a (s, k)) (φ (k - q))‖ ^ 2 ≤ (∑ k, κ * P.slope ^ 2 * if decide (0 < P.arch ‖p k‖) = b then χ k else 0) * ∑ q, ‖φ q‖ ^ 2
  have three (x y z : G → E) := sum_mul_norm_sum_le hv ![x, y, z]
  --> three : ∀ (x y z : G → E), ∑ q, v q * ‖∑ i, ![x, y, z] i q‖ ^ 2 ≤ ↑(Nat.succ 0).succ.succ * ∑ i, ∑ q, v q * ‖![x, y, z] i q‖ ^ 2
  simp only [Fin.sum_univ_three, Matrix.cons_val] at three
  --> three : ∀ (x y z : G → E), ∑ x_1, v x_1 * ‖x x_1 + y x_1 + z x_1‖ ^ 2 ≤ ↑(Nat.succ 0).succ.succ * (∑ q, v q * ‖x q‖ ^ 2 + ∑ q, v q * ‖y q‖ ^ 2 + ∑ q, v q * ‖z q‖ ^ 2)
  refine le_of_eq_of_le ?_ (((three _ _ _).trans (mul_le_mul_of_nonneg_left
    (add_le_add_three (edge true) (edge false) (C.hasPauli_inside s hv coulomb le_rfl modes sub φ))
    (by simp))).trans ?_)
  · simp only [← sum_add_distrib, ← add_smul, ← Complex.ofReal_add]
    congr! 7 with q _ k
    --> q : G;  a✝¹ : q ∈ univ;  k : G;  a✝ : k ∈ univ
    --> ⊢ χ k * max (P.arch ‖p (k - q)‖) 0 - max (P.arch ‖p k‖) 0 = ((if decide (0 < P.arch ‖p (k - q)‖) ≠ true then if decide (0 < P.arch ‖p k‖) = true then -χ k * |P.arch ‖p k‖| else 0 else 0) + if decide (0 < P.arch ‖p (k - q)‖) ≠ false then if decide (0 < P.arch ‖p k‖) = false then -χ k * |P.arch ‖p k‖| else 0 else 0) + if 0 < P.arch ‖p (k - q)‖ then χ k * (P.arch ‖p (k - q)‖ - P.arch ‖p k‖) else 0
    have := modes k
    --> this : χ k = 0 ∧ ¬0 < P.arch ‖p k‖ ∨ χ k = 1 ∧ P.Contains ‖p k‖
    clear * - this; grind
  --> ⊢ ↑(Nat.succ 0).succ.succ * ((∑ k, κ * P.slope ^ 2 * if decide (0 < P.arch ‖p k‖) = true then χ k else 0) * ∑ q, ‖φ q‖ ^ 2 + (∑ k, κ * P.slope ^ 2 * if decide (0 < P.arch ‖p k‖) = false then χ k else 0) * ∑ q, ‖φ q‖ ^ 2 + (κ * P.slope ^ 2 * ∑ k, χ k) * ∑ q, ‖φ q‖ ^ 2) ≤ …
  grw [← mass, ← add_mul, ← add_mul, ← mul_assoc]
  --> ⊢ ↑(Nat.succ 0).succ.succ * ((… + ∑ k, …) + κ * P.slope ^ 2 * ∑ k, χ k) * ∑ q, ‖φ q‖ ^ 2 ≤ (6 * κ * P.slope ^ 2 * ∑ k, χ k) * ∑ q, ‖φ q‖ ^ 2
  simp only [mul_sum _ χ, ← sum_add_distrib]
  --> ⊢ (↑(Nat.succ 0).succ.succ * ∑ x, (((κ * P.slope ^ 2 * if decide (0 < P.arch ‖p x‖) = true then χ x else 0) + κ * P.slope ^ 2 * if decide (0 < P.arch ‖p x‖) = false then χ x else 0) + κ * P.slope ^ 2 * χ x)) * ∑ q, ‖φ q‖ ^ 2 ≤ (∑ i, 6 * κ * P.slope ^ 2 * χ i) * ∑ q, ‖φ q‖ ^ 2
  rw [mul_sum _ _ ((3 : ℕ) : ℝ)]
  --> ⊢ (∑ i, ↑3 * (((κ * P.slope ^ 2 * if decide (0 < P.arch ‖p i‖) = true then χ i else 0) + κ * P.slope ^ 2 * if decide (0 < P.arch ‖p i‖) = false then χ i else 0) + κ * P.slope ^ 2 * χ i)) * ∑ q, ‖φ q‖ ^ 2 ≤ …
  gcongr (∑ k, ?_) * _ with k
  --> k : G;  a✝ : k ∈ univ
  --> ⊢ ↑3 * (((κ * P.slope ^ 2 * if decide (0 < P.arch ‖p k‖) = true then χ k else 0) + κ * P.slope ^ 2 * if decide (0 < P.arch ‖p k‖) = false then χ k else 0) + κ * P.slope ^ 2 * χ k) ≤ 6 * κ * P.slope ^ 2 * χ k
  exact le_of_eq (by by_cases h : 0 < P.arch ‖p k‖ <;> simp [h] <;> ring)

end Ansatz

end Jellium.Doubles

end

end Jellium.Upper.Descent.Dipoles

section Jellium.Upper.Descent.Formula

/-!
# The six rates of the electron gas

These are the constants in the three operator inequalities of `Rates.Hold`, which `Drifts.lean`
proves. The rates in the vacuum are convolutions of the amplitudes `w`, and the errors depend on
little but the room that the quasiparticles have.

One formula serves both for a box, where `I` is a sum per volume, and for the infinite gas, where it
is an integral. The inequalities that contain `I` are strict, so they pass from the infinite gas to
large boxes.
-/

open Jellium.Boxes Jellium.Doubles

noncomputable section

namespace Jellium.Descent

/-- The rates, and the constants that enter them. -/
structure Sizes extends Rates where
  /-- The number of modes per volume, for the excited electrons of either spin. -/
  electrons : ℝ
  /-- The number of modes per volume, for the holes of either spin. -/
  holes : ℝ
  /-- The greatest potential that can create a pair. -/
  ceiling : ℝ
  /-- The Coulomb energy of the dipole of each species, per mode. -/
  dipole : Fin 4 → ℝ
  /-- The weight with which we split the cross term between creating a charge and destroying one. -/
  balance : ℝ

namespace Sizes

variable {G : Type*} [AddCommGroup G] (K : Sizes) (I : (G → ℝ) → ℝ) (H : Hamiltonian G)
  (w : Fin 4 → G → ℝ) (reach : G → ℝ)

/-- The number of modes of each species. -/
def room : Fin 4 → ℝ := ![K.electrons, K.holes, K.electrons, K.holes]

/-- How much each excitation can change the commutator of two double excitations. -/
def blocking : ℝ := 6 * K.electrons * K.holes + 8 * K.holes ^ 2

/-- The energy that each excitation can have in the field of aligned dipoles. -/
def alignment : ℝ := 2 * K.electrons * K.holes ^ 2 * ∑ s, K.dipole s

/-- The conditions that need no integrals. -/
structure AreConsistent : Prop where
  signs : 0 < K.holes ∧ K.holes ≤ K.electrons ∧ 0 < K.ceiling ∧ 0 < K.balance ∧ 0 ≤ K.strain
  drag : 2 * K.ceiling * K.blocking ≤ K.drag
  breeding : 3 * K.electrons * K.holes ≤ K.breeding

/-- **The constants are valid.** The function `reach` is 1 on the momenta that can scatter. -/
structure Suffice : Prop extends K.AreConsistent where
  room s : I (H.modes s) < K.room s
  /-- The commutator of the source with the generator, in the vacuum. -/
  gain : K.gain <
    2 * I fun q => H.potential q * (convolve I (w 0) (w 1) q * convolve I (w 2) (w 3) (-q))
  /-- The levels and the Coulomb energy of a new double excitation, in the vacuum. -/
  cost : ∑ s, (I (fun k => bare I w s k * max (H.level I s k) 0) +
    (1 + K.balance) * I fun k => bare I w s k * H.field I s k) < K.cost
  /-- What one excitation may add to the cost: through the levels, through the commutator of two new
  charges, and by aligning their dipoles. -/
  strain : 3 * K.electrons * ∑ s, I (fun k => w s k ^ 2 * max (H.level I s k) 0) +
    (1 + K.balance) * 8 * K.blocking * I (fun q => H.potential q * reach q) +
    (2 + K.balance + 1 / K.balance) * K.alignment < K.strain
  /-- The squared norm of `T` times the vacuum, per volume. -/
  birth : I (bare I w 1) < K.birth

end Sizes

end Jellium.Descent

end

end Jellium.Upper.Descent.Formula

section Jellium.Upper.Descent.Terms

/-!
# The Hamiltonians of the chain

Up to the energy of the sea, the Hamiltonian is below the sum of a source of pairs, the levels of
the quasiparticles, the Coulomb energy of their charges, and a multiple of their number. We prove
this, and estimate the charge of a new double excitation in any state.

In the terms of `Links.lean`, `B` is `source`, `S` is `excitationEnergy`, and `N` is `count 1 1`,
the density of up holes. The main statements are `Descends.excess_le`, `Descends.star_newCharge_le`
and `Descends.newCharge_le`.
-/

open Finset Jellium.Fock Jellium.Boxes Jellium.Descent
open scoped ComplexInnerProductSpace

noncomputable section

namespace Jellium.Doubles.Ansatz

open Quasiparticles

variable {G E : Type*} [AddCommGroup G] [Fintype G] [DecidableEq G] [NormedAddCommGroup E]
  [InnerProductSpace ℂ E] [CompleteSpace E] (C : Ansatz G E)
  (H : Hamiltonian G) (K : Sizes) (reach : G → ℝ) (Ψ u : E) (s r : Fin 4) (p q : G)

/-- The quasiparticles of a species per volume, counted with weights. -/
def count (weight : G → ℝ) : E →L[ℂ] E := squares (C.τ * weight ·) fun k => C.a (s, k)

/-- The mean density of up holes. In the sector of the sea, each species has this density. -/
def excitations : ℝ := mean (C.count 1 1) Ψ

/-- A Fourier component of the charge of the quasiparticles. -/
def charge : E →L[ℂ] E := ∑ s, (speciesSign s : ℂ) • C.scatter H s q

/-- The commutator of `charge` with `T`, up to the factor `-τ`. It creates four quasiparticles, one
of which has been pushed by `q`. -/
def newCharge : E →L[ℂ] E := ∑ s, (speciesSign s : ℂ) • C.double (H.pushed C.w s q) 1 q

/-- The positive levels of the quasiparticles, and the Coulomb energy of their charge. It is a sum
of squares. -/
def excitationEnergy : E →L[ℂ] E :=
  ∑ s, C.count s (fun k => max (H.level (perVolume C.τ) s k) 0) +
    squares (C.τ ^ 2 / 2 * H.potential ·) (C.charge H)

/-- The part of the interaction that creates a pair of each spin. The factor 2 stands for its
adjoint, since `mean` takes the Hermitian part. Capping the potential changes nothing
(`Descends.gap`), but makes the weights at most 1. -/
def source : E →L[ℂ] E :=
  ((2 * C.τ ^ 2 * K.ceiling : ℝ) : ℂ) •
    C.double H.modes (fun q => min (H.potential q / K.ceiling) 1) 0

/-- The vector `Ψ`, after we have destroyed the three species other than `s` at one point. -/
def removed : G → E :=
  letI d (i) := C.destroy (s + i) (C.w (s + i)); d 3 (d 2 (d 1 (uniform Ψ)))

/-- Removing three species is the adjoint of creating them. -/
theorem inner_triple : ⟪C.triple s C.w u p, Ψ⟫ = ⟪u, C.removed Ψ s (-p)⟫ := calc
  _ = ∑ q, ⟪C.triple s C.w u q, uniform Ψ (q + -p)⟫ := by
    rw [Fintype.sum_eq_single p] <;> simp +contextual [uniform_apply, add_neg_eq_zero]
  _ = _ := by
    simp only [triple, LinearMap.comp_apply, C.inner_create _ _ _ (fun _ => _), destroy_shift]
    --> ⊢ ∑ x, ⟪uniform u x, C.destroy (s + 3) (C.w (s + 3)) (C.destroy (s + 2) (C.w (s + 2)) (C.destroy (s + 1) (C.w (s + 1)) (uniform Ψ))) (x + -p)⟫ = ⟪u, C.removed Ψ s (-p)⟫
    rw [Fintype.sum_eq_single 0] <;> simp +contextual [uniform_apply, removed]

theorem destroy_anticomm (f g : G → ℝ) (φ : G → E) :
    C.destroy s f (C.destroy r g φ) q = -C.destroy r g (C.destroy s f φ) q := by
  simp only [destroy, map_sum, map_smul, smul_sum, ← sum_neg_distrib]
  --> ⊢ ∑ x, ∑ x_1, ↑(f x) • ↑(g x_1) • (C.a (s, x)) ((C.a (r, x_1)) (φ (q + x + x_1))) = ∑ x, ∑ x_1, -(↑(g x) • ↑(f x_1) • (C.a (r, x)) ((C.a (s, x_1)) (φ (q + x + x_1))))
  refine sum_comm.trans (sum_congr rfl fun i _ => sum_congr rfl fun j _ => ?_)
  --> i : G;  x✝¹ : i ∈ univ;  j : G;  x✝ : j ∈ univ
  --> ⊢ ↑(f j) • ↑(g i) • (C.a (s, j)) ((C.a (r, i)) (φ (q + j + i))) = -(↑(g i) • ↑(f j) • (C.a (r, i)) ((C.a (s, j)) (φ (q + i + j))))
  rw [C.car.anticomm, add_right_comm]
  --> ⊢ ↑(f j) • ↑(g i) • -… = -(↑(g i) • ↑(f j) • (C.a (r, i)) ((C.a (s, j)) (φ (q + i + j))))
  module

/-- **The new charge is neutral**, so we may subtract the orbital from each of its four terms. -/
theorem star_newCharge :
    star (C.newCharge H q) Ψ = -∑ s, ∑ k,
      ((H.modes s k * C.w s (k - q) - C.w s k : ℝ) : ℂ) • C.a (s, k) (C.removed Ψ s (k - q)) := by
  refine ext_inner_left ℂ fun u => ?_
  --> u : E  ⊢ ⟪u, (star (C.newCharge H q)) Ψ⟫ = ⟪u, …⟫
  have neutral : C.newCharge H q u =
      ∑ s, (speciesSign s : ℂ) • (C.quartet (H.pushed C.w s q) u q - C.quartet C.w u q) := by
    simp only [smul_sub, sum_sub_distrib, ← sum_smul]
    --> ⊢ (C.newCharge H q) u = ∑ x, ↑(speciesSign x) • (C.quartet (H.pushed C.w x q)) u q - (∑ i, ↑(speciesSign i)) • (C.quartet C.w) u q
    rw [show ∑ s, (speciesSign s : ℂ) = 0 by norm_num [Fin.sum_univ_succ, speciesSign]]
    --> ⊢ (C.newCharge H q) u = ∑ x, ↑(speciesSign x) • (C.quartet (H.pushed C.w x q)) u q - 0 • (C.quartet C.w) u q
    simp [newCharge, double_one]
  rw [(inner_star_apply ..).2, neutral, sum_inner, ← sum_neg_distrib, inner_sum]
  --> ⊢ ∑ i, ⟪↑(speciesSign i) • ((C.quartet (H.pushed C.w i q)) u q - (C.quartet C.w) u q), Ψ⟫ = ∑ i, ⟪u, -∑ k, ↑(H.modes i k * C.w i (k - q) - C.w i k) • (C.a (i, k)) (C.removed Ψ i (k - q))⟫
  refine sum_congr rfl fun s _ => ?_
  --> s : Fin 4;  x✝ : s ∈ univ
  --> ⊢ ⟪↑(speciesSign s) • ((C.quartet (H.pushed C.w s q)) u q - (C.quartet C.w) u q), Ψ⟫ = ⟪u, -∑ k, ↑(H.modes s k * C.w s (k - q) - C.w s k) • (C.a (s, k)) (C.removed Ψ s (k - q))⟫
  simp only [C.quartet_eq s, triple_pushed, Pi.smul_apply, ← smul_sub, smul_smul, ← sq,
    ← Complex.ofReal_pow, speciesSign_sq, create_apply, ← sum_sub_distrib, ← sub_smul,
    fun i p => map_triple (s := s) C.w p u fun r _ => C.passes_star r i, inner_smul_left, sum_inner,
    inner_triple, inner_star_apply, inner_neg_right, inner_sum, inner_smul_right]
  --> ⊢ (starRingEnd ℂ) ↑1 * ∑ x, (starRingEnd ℂ) (↑(H.pushed C.w s q s x) * (-1) ^ 3 - ↑(C.w s x) * (-1) ^ 3) * ⟪u, (C.a (s, x)) (C.removed Ψ s (-(q - x)))⟫ = -∑ x, ↑(H.modes s x * C.w s (x - q) - C.w s x) * ⟪u, (C.a (s, x)) (C.removed Ψ s (x - q))⟫
  norm_num [Hamiltonian.pushed, ← sum_neg_distrib, sub_mul, neg_add_eq_sub]

/-! ### Estimates that hold in every state -/

/-- The hypotheses of the estimates. -/
structure Descends : Prop extends H.Allows C.w, K.Suffice (perVolume C.τ) H C.w reach where
  le_one s k : C.w s k ≤ 1
  /-- Where the potential exceeds its ceiling, no pair has that momentum. -/
  gap σ q : H.potential q ≤ K.ceiling ∨
    ∀ k, H.modes (excited σ) k * H.modes (excited σ + 1) (q - k) = 0
  /-- The function `reach` is an indicator, and nothing can be pushed by a momentum at which it
  vanishes. -/
  reach q : reach q = 1 ∨ reach q = 0 ∧ ∀ s k, H.modes s k * C.w s (k - q) = 0
  /-- The dipole of each species obeys Pauli's principle, as that of a plateau does. -/
  dipole s : 0 ≤ K.dipole s ∧ C.HasPauli s H.potential
    (fun k q => H.modes s k * C.w s (k - q) - C.w s k) (K.dipole s * (K.room s / C.τ))

variable {C H K reach Ψ}

/-- Each species has as many quasiparticles as the others. -/
theorem Reaches.sum_occupation (h : C.Reaches Ψ) :
    ∑ k, C.occupation Ψ s k = C.excitations Ψ / C.τ := by
  have e := (h (fun i => (if i.1 = s then 1 else 0) - if i.1 = 1 then 1 else 0)
    fun _ _ _ _ _ _ => by fin_cases s <;> simp).sum_norm_sq
  --> e : ∑ i, ((if i.1 = s then 1 else 0) - if i.1 = 1 then 1 else 0) * ‖(C.a i) Ψ‖ ^ 2 = 0 * ‖Ψ‖ ^ 2
  simpa [excitations, count, mean_squares, ← mul_sum, C.τ_pos.ne', sub_mul,
    Fintype.sum_prod_type_right, sub_eq_zero, occupation] using e

namespace Descends

variable (D : C.Descends H K reach) {f f' : Fin 4 → G → ℝ}
include D

theorem isOrbital {f : G → ℝ} (h : ∀ k, 0 ≤ f k ∧ f k ≤ H.modes s k) :
    IsOrbital f (K.room s / C.τ) := by
  have one (k) : f k ≤ 1 := by grind only [h k, D.modes s k]
  exact ⟨fun k => (abs_of_nonneg (h k).1).trans_le (one k),
    (sum_le_sum fun k _ => by nlinarith [h k, one k]).trans
      ((le_div_iff₀' C.τ_pos).2 (D.room s).le)⟩

theorem w_mem : 0 ≤ C.w s p ∧ C.w s p ≤ H.modes s p := by grind only [D.modes s p, D.le_one s p]

theorem modes_mem : 0 ≤ H.modes s p ∧ H.modes s p ≤ H.modes s p :=
  ⟨(D.w_mem s p).elim le_trans, le_rfl⟩

theorem pushed_mem (r p) : 0 ≤ H.pushed C.w s q r p ∧ H.pushed C.w s q r p ≤ H.modes r p := by
  unfold Hamiltonian.pushed
  --> ⊢ (0 ≤ if r = s then H.modes s p * C.w s (p - q) else C.w r p) ∧ (if r = s then H.modes s p * C.w s (p - q) else C.w r p) ≤ H.modes r p
  split_ifs with e
  --> e : r = s  ⊢ 0 ≤ H.modes s p * C.w s (p - q) ∧ H.modes s p * C.w s (p - q) ≤ H.modes r p
  exacts [e ▸ ⟨mul_nonneg (D.modes_mem ..).1 (D.w_mem ..).1,
    mul_le_of_le_one_right (D.modes_mem ..).1 (D.le_one ..)⟩, D.w_mem ..]

/-- Destroying one more quasiparticle multiplies a weight by at most its number of modes. -/
theorem pauli {φ : G → E} {N : ℝ} (h : ∑ q, ‖φ q‖ ^ 2 ≤ N) :
    ∑ q, ‖C.destroy s (C.w s) φ q‖ ^ 2 ≤ K.room s / C.τ * N :=
  have o := D.isOrbital s (D.w_mem s)
  (C.destroy_le ..).trans (mul_le_mul o.mass h (by positivity) o.nonneg)

/-- Opposite charges attract, and like ones repel no more than each repels itself. -/
theorem sum_ladder_le :
    ∑ s, ∑ r, speciesSign s * speciesSign r * H.ladder C.τ C.w s r ≤
      2 * ∑ s, H.ladder C.τ C.w s s := by
  simp only [Hamiltonian.ladder, fourfold, convolve, perVolume, mul_sum,
    sum_comm (s := (univ : Finset (Fin 4))) (t := (univ : Finset G))]
  gcongr 4 with q _ i _ j _ k
  --> q : G;  a✝³ : q ∈ univ;  i : G;  a✝² : i ∈ univ;  j : G;  a✝¹ : j ∈ univ;  k : G;  a✝ : k ∈ univ
  --> ⊢ (long)
  let x (s) := ∏ t, H.pushed C.w s q t (![i, j, k, q - i - j - k] t)
  have pos (s) : 0 ≤ x s := prod_nonneg fun _ _ => (D.pushed_mem ..).1
  have le : 0 ≤ C.τ ^ 4 * H.potential q *
      ((x 0 - x 2) ^ 2 + (x 1 - x 3) ^ 2 + 2 * (x 0 + x 2) * (x 1 + x 3)) := by
    positivity [D.nonneg q, pos 0, pos 1, pos 2, pos 3]
  simp only [x, Fin.prod_univ_four, Matrix.cons_val] at le
  simp [Fin.sum_univ_four, speciesSign]
  linear_combination le

variable (h : C.Reaches Ψ)
include h

/-- The number of excitations bounds the weight of destroying the first quasiparticle. -/
theorem first_le : ∑ q, ‖C.destroy s (C.w s) (uniform Ψ) q‖ ^ 2 ≤ C.excitations Ψ / C.τ := by
  rw [← sum_opposite]
  --> ⊢ ∑ q, ‖C.destroy s (C.w s) (uniform Ψ) (-q)‖ ^ 2 ≤ C.excitations Ψ / C.τ
  simpa [destroy, uniform_apply, apply_ite (C.a _), neg_add_eq_zero] using
    sum_norm_smul_le (D.isOrbital s (D.w_mem s)).le (h.sum_occupation s).le

/-- **Aligned dipoles.** Destroying a new charge needs an excitation, even for long waves. -/
theorem star_newCharge_le :
    C.τ ^ 4 / 2 * ∑ q, H.potential q * ‖star (C.newCharge H q) Ψ‖ ^ 2 ≤
      K.alignment * C.excitations Ψ := by
  have := C.τ_pos
  -- We count an electron, since they have the most room.
  --> this : 0 < C.τ
  have rest (s) : K.room s / C.τ * ∑ q, ‖C.removed Ψ s q‖ ^ 2 ≤
      K.electrons * K.holes ^ 2 * C.excitations Ψ / C.τ ^ 4 := by
    have two (r t) := D.pauli r (D.first_le t h)
    --> two : ∀ (r t : Fin 4), ∑ q, ‖C.destroy r (C.w r) (C.destroy t (C.w t) (uniform Ψ)) q‖ ^ 2 ≤ K.room r / C.τ * (C.excitations Ψ / C.τ)
    have swapped := two (s + 1) (s + 2)
    --> swapped : ∑ q, ‖C.destroy (s + 1) (C.w (s + 1)) (C.destroy (s + 2) (C.w (s + 2)) (uniform Ψ)) q‖ ^ 2 ≤ K.room (s + 1) / C.τ * (C.excitations Ψ / C.τ)
    simp only [C.destroy_anticomm (s + 1) (s + 2), norm_neg] at swapped
    --> swapped : ∑ x, ‖C.destroy (s + 2) (C.w (s + 2)) (C.destroy (s + 1) (C.w (s + 1)) (uniform Ψ)) x‖ ^ 2 ≤ …
    have le {N} (h) := mul_le_mul_of_nonneg_left
      (show ∑ q, ‖C.removed Ψ s q‖ ^ 2 ≤ _ * N from D.pauli _ h) (D.isOrbital s (D.w_mem s)).nonneg
    --> le : ∀ {N : ℝ}, ∑ q, ‖C.destroy (s + 2) (C.w (s + 2)) ((fun i => C.destroy (s + i) (C.w (s + i))) 1 (uniform Ψ)) q‖ ^ 2 ≤ N → K.room s / C.τ * ∑ q, ‖C.removed Ψ s q‖ ^ 2 ≤ K.room s / C.τ * (K.room (s + 3) / C.τ * N)
    fin_cases s <;> [apply (le swapped).trans_eq; apply (le (two ..)).trans_eq;
        apply (le swapped).trans_eq; apply (le (two ..)).trans_eq] <;>
      simp [Sizes.room] <;> ring
  simp only [star_newCharge, norm_neg]
  --> ⊢ C.τ ^ 4 / 2 * ∑ x, H.potential x * ‖∑ s, ∑ k, ↑(H.modes s k * C.w s (k - x) - C.w s k) • (C.a (s, k)) (C.removed Ψ s (k - x))‖ ^ 2 ≤ K.alignment * C.excitations Ψ
  grw [sum_mul_norm_sum_le D.nonneg,
    sum_le_sum fun s _ => ((D.dipole s).2 (C.removed Ψ s)).trans
      ((mul_assoc ..).trans_le (mul_le_mul_of_nonneg_left (rest s) (D.dipole s).1)), ← sum_mul]
  --> ⊢ C.τ ^ 4 / 2 * (↑4 * ((∑ i, K.dipole i) * (K.electrons * K.holes ^ 2 * C.excitations Ψ / C.τ ^ 4))) ≤ K.alignment * C.excitations Ψ
  exact le_of_eq (by unfold Sizes.alignment; /-> ⊢ … = (2 * K.electrons * K.holes ^ 2 * ∑ s, K.dipole s) * C.excitations Ψ -/ field)

/-- **The Hamiltonian is below the first member of the chain.** -/
theorem excess_le (one : ‖Ψ‖ = 1) :
    C.excess Ψ H ≤ mean (C.source H K) Ψ + mean (C.excitationEnergy H) Ψ +
      2 * K.ceiling * K.holes * C.excitations Ψ := by
  obtain ⟨_, -, -, pos, -⟩ := And.intro C.τ_pos D.signs
  --> left✝ : 0 < C.τ;  pos : 0 < K.ceiling
  have gap (σ q) : H.potential q ≤ K.ceiling ∨ C.wave H (excited σ) q = 0 :=
    (D.gap σ q).imp_right fun e => by simp only [wave, e]; /-> σ : Bool;  q : G;  e : ∀ (k : G), H.modes (excited σ) k * H.modes (excited σ + 1) (q - k) = 0  ⊢ (C.pair (excited σ) (excited σ + 1) q fun k => 0) = 0 -/ simp [pair]
  -- A density wave feels at most the ceiling, and needs an excited electron.
  have waves (σ) : C.τ ^ 2 * ∑ q, H.potential q * ‖star (C.wave H (excited σ) q) Ψ‖ ^ 2 ≤
      K.ceiling * K.holes * C.excitations Ψ := by
    have o (s) := D.isOrbital s (D.modes_mem s)
    --> o : ∀ (s : Fin 4), IsOrbital (H.modes s) (K.room s / C.τ)
    have le : ∑ q, ‖star (C.wave H (excited σ) q) Ψ‖ ^ 2 ≤ _ :=
      C.sum_couple_le (o _) (o _) (h.sum_occupation _).le _ 1
    --> le : ∑ q, ‖(star (C.wave H (excited σ) q)) Ψ‖ ^ 2 ≤ K.room (excited σ + 1) / C.τ * (C.excitations Ψ / C.τ)
    grw [sum_le_sum fun q _ => show _ ≤ K.ceiling * ‖star (C.wave H (excited σ) q) Ψ‖ ^ 2 from
      (gap σ q).elim (fun _ => by gcongr) (by simp +contextual), ← mul_sum, le]
    --> ⊢ C.τ ^ 2 * (K.ceiling * (K.room (excited σ + 1) / C.τ * (C.excitations Ψ / C.τ))) ≤ …
    exact le_of_eq (by cases σ <;> simp [excited, Sizes.room] <;> field)
  -- The interference between the two spins is the source.
  have source : C.τ ^ 2 * ∑ q, H.potential q * (2 * C.interference Ψ H q) =
      mean (C.source H K) Ψ := by
    simp only [source, double, mean_smul, mean_sum, mul_sum, zero_sub]
    --> ⊢ ∑ i, C.τ ^ 2 * (H.potential i * (2 * C.interference Ψ H i)) = ∑ i, 2 * C.τ ^ 2 * K.ceiling * (min (H.potential i / K.ceiling) 1 * mean (C.couple 0 1 (H.modes 0) (H.modes 1) i * C.couple 2 3 (H.modes 2) (H.modes 3) (-i)) Ψ)
    refine sum_congr rfl fun q _ => ?_
    --> q : G;  x✝ : q ∈ univ
    --> ⊢ C.τ ^ 2 * (H.potential q * (2 * C.interference Ψ H q)) = 2 * C.τ ^ 2 * K.ceiling * (min (H.potential q / K.ceiling) 1 * mean (C.couple 0 1 (H.modes 0) (H.modes 1) q * C.couple 2 3 (H.modes 2) (H.modes 3) (-q)) Ψ)
    rw [((C.isQuadratic_pair 0 1 ..).1.commute (C.isQuadratic_pair 2 3 ..).1).eq,
      show mean _ Ψ = C.interference Ψ H q from rfl]
    --> ⊢ … = 2 * C.τ ^ 2 * K.ceiling * (min (H.potential q / K.ceiling) 1 * C.interference Ψ H q)
    obtain le | (zero : C.wave H 0 q = 0) := gap true q
    --> le : H.potential q ≤ K.ceiling
    exacts [by rw [min_eq_left ((div_le_one pos).2 le)]; field, by simp [interference, zero]]
  -- We drop the negative levels, and the mean charge.
  have levels (s) : C.τ * ∑ k, C.occupation Ψ s k * H.level (perVolume C.τ) s k ≤
      mean (C.count s fun k => max (H.level (perVolume C.τ) s k) 0) Ψ := by
    simp only [count, mean_squares, mul_sum, occupation, mul_comm (_ ^ 2), mul_assoc]
    --> ⊢ ∑ i, C.τ * (Hamiltonian.level (perVolume C.τ) H s i * ‖(C.a (s, i)) Ψ‖ ^ 2) ≤ ∑ x, C.τ * (max (Hamiltonian.level (perVolume C.τ) H s x) 0 * ‖(C.a (s, x)) Ψ‖ ^ 2)
    gcongr; /-> i : G;  a✝ : i ∈ univ  ⊢ Hamiltonian.level (perVolume C.τ) H s i ≤ max (Hamiltonian.level (perVolume C.τ) H s i) 0 -/ simp
  have charges : C.τ ^ 2 * ∑ q, H.potential q * (2⁻¹ * variance Ψ (C.charge H q Ψ)) ≤
      mean (squares (C.τ ^ 2 / 2 * H.potential ·) (C.charge H)) Ψ := by
    simp only [mean_squares, mul_sum, variance_eq one]
    --> ⊢ ∑ i, C.τ ^ 2 * (H.potential i * (2⁻¹ * (‖(C.charge H i) Ψ‖ ^ 2 - ‖⟪Ψ, (C.charge H i) Ψ⟫‖ ^ 2))) ≤ ∑ i, C.τ ^ 2 / 2 * H.potential i * ‖(C.charge H i) Ψ‖ ^ 2
    exact sum_le_sum fun q _ => by
      --> q : G;  x✝ : q ∈ univ
      --> ⊢ C.τ ^ 2 * (H.potential q * (2⁻¹ * (‖(C.charge H q) Ψ‖ ^ 2 - ‖⟪Ψ, (C.charge H q) Ψ⟫‖ ^ 2))) ≤ C.τ ^ 2 / 2 * H.potential q * ‖(C.charge H q) Ψ‖ ^ 2
      linarith [mul_nonneg (D.nonneg q) (sq_nonneg (C.τ * ‖⟪Ψ, C.charge H q Ψ⟫‖))]
  obtain ⟨up, down⟩ := And.intro (waves true) (waves false)
  --> up : C.τ ^ 2 * ∑ q, H.potential q * ‖(star (C.wave H (excited true) q)) Ψ‖ ^ 2 ≤ K.ceiling * K.holes * C.excitations Ψ
  --> down : C.τ ^ 2 * ∑ q, H.potential q * ‖(star (C.wave H (excited false) q)) Ψ‖ ^ 2 ≤ K.ceiling * K.holes * C.excitations Ψ
  rw [← sum_opposite] at down
  --> down : C.τ ^ 2 * ∑ q, H.potential (-q) * ‖(star (C.wave H (excited false) (-q))) Ψ‖ ^ 2 ≤ …
  simp only [D.even, excited, Bool.cond_true, Bool.cond_false] at up down
  --> up : C.τ ^ 2 * ∑ q, H.potential q * ‖(star (C.wave H 0 q)) Ψ‖ ^ 2 ≤ K.ceiling * K.holes * C.excitations Ψ
  --> down : C.τ ^ 2 * ∑ q, H.potential q * ‖(star (C.wave H 2 (-q))) Ψ‖ ^ 2 ≤ K.ceiling * K.holes * C.excitations Ψ
  conv_lhs at charges => simp only [charge, _root_.sum_apply, smul_apply]
  --> charges : C.τ ^ 2 * ∑ x, H.potential x * (2⁻¹ * variance Ψ (∑ x_1, ↑(speciesSign x_1) • (C.scatter H x_1 x) Ψ)) ≤ …
  simp only [excess, excitationEnergy, mean_add, mean_sum, mul_add, sum_add_distrib]
  linarith [sum_le_sum (s := univ) fun s _ => levels s]

variable (one : ‖Ψ‖ = 1)
include one

/-- The commutator of two double excitations, per volume. -/
theorem commutator_le (hf : ∀ s k, 0 ≤ f s k ∧ f s k ≤ H.modes s k)
    (hf' : ∀ s k, 0 ≤ f' s k ∧ f' s k ≤ H.modes s k) {u : G → ℝ} (hu : ∀ q, |u q| ≤ 1) :
    letI both (s k) := f s k * f' s k
    |C.τ ^ 3 * (⟪C.double f 1 p Ψ, C.double f' u p Ψ⟫.re -
          ⟪star (C.double f' u p) Ψ, star (C.double f 1 p) Ψ⟫.re) -
        perVolume C.τ fun q => u q * (convolve (perVolume C.τ) (both 0) (both 1) q *
          convolve (perVolume C.τ) (both 2) (both 3) (p - q))| ≤
      K.blocking * C.excitations Ψ := by
  have e (s) : K.room s / C.τ =
      ![K.electrons / C.τ, K.holes / C.τ, K.electrons / C.τ, K.holes / C.τ] s := by
    fin_cases s <;> rfl
  have pos := C.τ_pos
  --> pos : 0 < C.τ
  refine le_of_eq_of_le (congrArg _ ?_) ((norm_mul_le_of_le (α := ℝ) (abs_of_pos (pow_pos pos 3)).le
    (C.double_commutator (fun s => e s ▸ D.isOrbital s (hf s))
      (fun s => e s ▸ D.isOrbital s (hf' s)) hu one (h.sum_occupation · |>.le) p)).trans_eq
    (by unfold Sizes.blocking; /-> ⊢ C.τ ^ 3 * ((6 * (K.electrons / C.τ) * (K.holes / C.τ) + 8 * (K.holes / C.τ) ^ 2) * (C.excitations Ψ / C.τ)) = (6 * K.electrons * K.holes + 8 * K.holes ^ 2) * C.excitations Ψ -/ field))
  --> ⊢ (… - …) = C.τ ^ 3 * (⟪(C.double f 1 p) Ψ, (C.double f' u p) Ψ⟫.re - ⟪(star (C.double f' u p)) Ψ, (star (C.double f 1 p)) Ψ⟫.re - ∑ q, u q * ((fun s r q => ∑ k, f s k * f' s k * (f r (q - k) * f' r (q - k))) 0 1 q * (fun s r q => ∑ k, f s k * f' s k * (f r (q - k) * f' r (q - k))) 2 3 (p - q)))
  rw [mul_sub _ _ (∑ _, _), perVolume, mul_sum, mul_sum]
  --> ⊢ … - ∑ i, C.τ * (u i * (convolve (perVolume C.τ) ((fun s k => f s k * f' s k) 0) ((fun s k => f s k * f' s k) 1) i * convolve (perVolume C.τ) ((fun s k => f s k * f' s k) 2) ((fun s k => f s k * f' s k) 3) (p - i))) = C.τ ^ 3 * (… - …) - ∑ i, C.τ ^ 3 * (u i * (… 0 1 i * … 2 3 (p - i)))
  congr! 2
  --> a✝ : x✝ ∈ univ
  --> ⊢ C.τ * (u x✝ * (convolve (perVolume C.τ) ((fun s k => f s k * f' s k) 0) ((fun s k => f s k * f' s k) 1) x✝ * convolve (perVolume C.τ) ((fun s k => f s k * f' s k) 2) ((fun s k => f s k * f' s k) 3) (p - x✝))) = C.τ ^ 3 * (u x✝ * (… 0 1 x✝ * … 2 3 (p - x✝)))
  simp only [convolve, perVolume]
  --> ⊢ C.τ * (u x✝ * ((C.τ * ∑ x, f 0 x * f' 0 x * (f 1 (x✝ - x) * f' 1 (x✝ - x))) * (C.τ * ∑ x, f 2 x * f' 2 x * (f 3 (p - x✝ - x) * f' 3 (p - x✝ - x))))) = C.τ ^ 3 * (u x✝ * ((∑ x, f 0 x * f' 0 x * (f 1 (x✝ - x) * f' 1 (x✝ - x))) * ∑ x, f 2 x * f' 2 x * (f 3 (p - x✝ - x) * f' 3 (p - x✝ - x))))
  ring

/-- Creating a new charge costs little more than in the vacuum, plus the cost of destroying one. -/
theorem newCharge_le :
    C.τ ^ 4 * ∑ q, H.potential q * (‖C.newCharge H q Ψ‖ ^ 2 - ‖star (C.newCharge H q) Ψ‖ ^ 2) ≤
      2 * ∑ s, H.ladder C.τ C.w s s +
        16 * K.blocking * C.excitations Ψ * perVolume C.τ fun q => H.potential q * reach q := by
  grw [← D.sum_ladder_le]
  --> ⊢ … ≤ ∑ s, ∑ r, speciesSign s * speciesSign r * Hamiltonian.ladder C.τ H C.w s r + …
  simp only [Hamiltonian.ladder, perVolume, mul_sum, ← sum_add_distrib,
    sum_comm (s := (univ : Finset (Fin 4))) (t := (univ : Finset G))]
  --> ⊢ ∑ i, C.τ ^ 4 * (H.potential i * (‖(C.newCharge H i) Ψ‖ ^ 2 - ‖(star (C.newCharge H i)) Ψ‖ ^ 2)) ≤ ∑ x, (∑ x_1, ∑ x_2, speciesSign x_1 * speciesSign x_2 * (C.τ * (H.potential x * fourfold C.τ (fun t k => H.pushed C.w x_1 x t k * H.pushed C.w x_2 x t k) x)) + 16 * K.blocking * C.excitations Ψ * (C.τ * (H.potential x * reach x)))
  refine sum_le_sum fun q _ => ?_
  --> q : G;  x✝ : q ∈ univ
  --> ⊢ C.τ ^ 4 * (H.potential q * (‖(C.newCharge H q) Ψ‖ ^ 2 - ‖(star (C.newCharge H q)) Ψ‖ ^ 2)) ≤ ∑ x, ∑ x_1, speciesSign x * speciesSign x_1 * (C.τ * (H.potential q * fourfold C.τ (fun t k => H.pushed C.w x q t k * H.pushed C.w x_1 q t k) q)) + 16 * K.blocking * C.excitations Ψ * (C.τ * (H.potential q * reach q))
  obtain near | ⟨far, zero⟩ := D.reach q
  swap
  --> far : reach q = 0;  zero : ∀ (s : Fin 4) (k : G), H.modes s k * C.w s (k - q) = 0
  · simp [newCharge, Fin.sum_univ_four, double, pair, Hamiltonian.pushed, fourfold, convolve,
      perVolume, zero, far]
  -- Each of the sixteen terms is a commutator.
  --> near : reach q = 1
  have le := (le_abs_self _).trans (norm_sum_le_of_le univ fun s _ =>
    norm_sum_le_of_le univ fun r _ =>
      norm_mul_le_of_le (show ‖speciesSign s * speciesSign r‖ ≤ 1 by simp [speciesSign])
        (D.commutator_le q h one (D.pushed_mem s q) (D.pushed_mem r q) (u := 1) (by simp)))
  linear_combination (norm := skip) mul_le_mul_of_nonneg_left le
    (mul_nonneg C.τ_pos.le (D.nonneg q))
  simp only [Pi.one_apply, one_mul, ← convolve.eq_1, convolve_assoc, fourfold, near, newCharge,
    norm_sq_eq_re (E := E), star_sum, star_smul, _root_.sum_apply, smul_apply, sum_inner, inner_sum,
    inner_smul_left, inner_smul_right, Complex.star_def, Complex.conj_ofReal, Complex.re_sum,
    Complex.re_ofReal_mul]
  exact le_of_eq (by simp only [Fin.sum_univ_four]; ring)

end Descends

end Jellium.Doubles.Ansatz

end

end Jellium.Upper.Descent.Terms

section Jellium.Upper.Descent.Drifts

/-!
# The operator inequalities of the chain

Our generator is `T - T†`. We bound the drift of each term of the Hamiltonians by its value in the
vacuum, plus a multiple of the number of excitations. The chain then gives `exists_excess_le`.
-/

open Finset Jellium.Fock Jellium.Boxes Jellium.Descent
open scoped ComplexInnerProductSpace

noncomputable section

namespace Jellium.Doubles.Ansatz

open Quasiparticles

variable {G E : Type*} [AddCommGroup G] [Fintype G] [DecidableEq G] [NormedAddCommGroup E]
  [InnerProductSpace ℂ E] [CompleteSpace E] [FiniteDimensional ℂ E] (C : Ansatz G E)
  (H : Hamiltonian G) (K : Sizes) (reach : G → ℝ) (Ψ u : E) (s : Fin 4) (p q : G)

/-- The generator of every link. -/
def generator : E →L[ℂ] E := C.T - star C.T

/-- The sector of the sea. Its vectors have the sea's value of every one-body count that `T`
conserves. -/
def reachable : Submodule ℂ E :=
  (⨅ (c) (_ : C.Conserves c), sector C.a c 0).copy {Ψ | C.Reaches Ψ} (by ext; simp; /-> ⊢ C.Reaches x✝ ↔ ∀ (i : Fin 4 × G → ℝ), C.Conserves i → x✝ ∈ sector C.a i 0 -/ rfl)

theorem generates : Generates C.reachable C.generator := by
  refine ⟨by simp [generator], fun Ψ h c hc => hasTotal_iff.2 ?_⟩
  --> Ψ : E;  h : Ψ ∈ C.reachable;  c : Fin 4 × G → ℝ;  hc : C.Conserves c
  --> ⊢ (counter C.a c) (C.generator Ψ) = ↑0 • C.generator Ψ
  have comm : Commute (counter C.a c) C.generator :=
    hc.commute.sub_right (by simpa [counter] using hc.commute.star_star)
  rw [← mul_apply_eq_comp, comm.eq, mul_apply_eq_comp, hasTotal_iff.1 (h c hc), map_smul]

/-- `T` commutes with every creator. -/
theorem T_star (i) : C.T (star (C.a i) u) = star (C.a i) (C.T u) := by
  simp only [C.T_apply 0, X_star, map_sum, map_neg, C.car.star_anticomm i]

/-- The commutator of an annihilator with the generator creates the other three species. -/
theorem a_generator : C.a (s, p) (C.generator Ψ) - C.generator (C.a (s, p) Ψ) = C.X s p Ψ := by
  have e : C.a (s, p) (star C.T Ψ) = star C.T (C.a (s, p) Ψ) := ext_inner_left ℂ fun u => by
    --> u : E  ⊢ ⟪u, (C.a (s, p)) ((star C.T) Ψ)⟫ = ⟪u, (star C.T) ((C.a (s, p)) Ψ)⟫
    rw [← (inner_star_apply ..).1, (inner_star_apply ..).2, T_star]; /-> ⊢ ⟪(star (C.a (s, p))) (C.T u), Ψ⟫ = ⟪u, (star C.T) ((C.a (s, p)) Ψ)⟫ -/ simp only [inner_star_apply]
  simp [generator, a_T, e]

variable {C H K reach Ψ}

namespace Descends

variable (D : C.Descends H K reach)
include D

/-- The commutator of the charge with the generator. -/
theorem charge_generator :
    C.charge H q (C.generator Ψ) - C.generator (C.charge H q Ψ) =
      (-C.τ : ℂ) • (C.newCharge H q Ψ + star (C.newCharge H (-q)) Ψ) := by
  have comm (q) : C.charge H q * C.T = C.T * C.charge H q + (-C.τ : ℂ) • C.newCharge H q := by
    ext u
    --> u : E  ⊢ (C.charge H q * C.T) u = (C.T * C.charge H q + -↑C.τ • C.newCharge H q) u
    simp only [charge, newCharge, mul_apply_eq_comp, add_apply, smul_apply, _root_.sum_apply, a_T,
      scatter_apply, map_add, smul_add, sum_add_distrib, fun s => C.sum_star_X u s q D.1, map_sum,
      map_smul, T_star, double_one]
    --> ⊢ ∑ x, ↑(speciesSign x) • ∑ x_1, ↑(H.modes x x_1 * H.modes x (x_1 - q)) • (star (C.a (x, x_1))) (C.T ((C.a (x, x_1 - q)) u)) + ∑ x, ↑(speciesSign x) • -↑C.τ • (C.quartet (H.pushed C.w x q)) u q = ∑ x, ↑(speciesSign x) • ∑ x_1, ↑(H.modes x x_1 * H.modes x (x_1 - q)) • (star (C.a (x, x_1))) (C.T ((C.a (x, x_1 - q)) u)) + -↑C.τ • ∑ x, ↑(speciesSign x) • (C.quartet (H.pushed C.w x q)) u q
    simp only [smul_sum, smul_comm (-C.τ : ℂ)]
  have adjoint (s) : star (C.scatter H s (-q)) = C.scatter H s q := by
    rw [scatter, scatter, eq_comm, ← sum_shift q]; /-> ⊢ ∑ q_1, ↑(H.modes s (q_1 + q) * H.modes s (q_1 + q - q)) • (star (C.a (s, q_1 + q)) * C.a (s, q_1 + q - q)) = star (∑ k, ↑(H.modes s k * H.modes s (k - -q)) • (star (C.a (s, k)) * C.a (s, k - -q))) -/ simp [mul_comm]
  replace adjoint : star (C.charge H (-q)) = C.charge H q := by simp [charge, adjoint]
  have e := And.intro congr($(comm q) Ψ) congr(star $(comm (-q)) Ψ)
  --> e : (C.charge H q * C.T) Ψ = (C.T * C.charge H q + -↑C.τ • C.newCharge H q) Ψ ∧ (star (C.charge H (-q) * C.T)) Ψ = (star (C.T * C.charge H (-q) + -↑C.τ • C.newCharge H (-q))) Ψ
  simp [adjoint] at e
  --> e : (C.charge H q) (C.T Ψ) = C.T ((C.charge H q) Ψ) + -(C.τ • (C.newCharge H q) Ψ) ∧ (star C.T) ((C.charge H q) Ψ) = (C.charge H q) ((star C.T) Ψ) + -(C.τ • (star (C.newCharge H (-q))) Ψ)
  simp [generator, e]; /-> ⊢ C.T ((C.charge H q) Ψ) + -(C.τ • (C.newCharge H q) Ψ) - (C.charge H q) ((star C.T) Ψ) - (C.T ((C.charge H q) Ψ) - ((C.charge H q) ((star C.T) Ψ) + -(C.τ • (star (C.newCharge H (-q))) Ψ))) = -(C.τ • (C.newCharge H q) Ψ) + -(C.τ • (star (C.newCharge H (-q))) Ψ) -/ abel

variable (h : C.Reaches Ψ) (one : ‖Ψ‖ = 1)
include h one

/-- The rate at which a mode can fill. -/
theorem norm_X_le :
    ‖C.X s p Ψ‖ ^ 2 ≤
      bare (perVolume C.τ) C.w s p + 3 * K.electrons * C.excitations Ψ * C.w s p ^ 2 := by
  obtain ⟨_, _⟩ :=
    And.intro C.τ_pos ((h.sum_occupation s).le.trans' (sum_nonneg fun _ _ => sq_nonneg _))
  --> left✝ : 0 < C.τ;  right✝ : 0 ≤ C.excitations Ψ / C.τ
  have two (r t v) :
      ∑ k, C.w r k ^ 2 * ‖C.destroy t (C.w t) (C.destroy v (C.w v) (uniform Ψ)) (k + p)‖ ^ 2 ≤
        K.electrons / C.τ * (C.excitations Ψ / C.τ) := by
    grw [← show K.room t ≤ K.electrons by fin_cases t <;> simp [Sizes.room, D.signs]]
    --> ⊢ … ≤ K.room t / C.τ * (C.excitations Ψ / C.τ)
    simpa only [norm_ofReal_smul_sq] using sum_norm_smul_le (D.isOrbital r (D.w_mem r)).le
      ((sum_shift p _).trans_le (D.pauli t (D.first_le v h)))
  have e : ‖C.triple s C.w Ψ (-p)‖ ^ 2 = (crossed (C.triple s C.w) (uniform Ψ <| · + p)).re := by
    rw [crossed, Fintype.sum_eq_single (-p), Fintype.sum_eq_single (-p), norm_sq_eq_re] <;>
      simp +contextual [uniform_apply, add_eq_zero_iff_eq_neg]
  -- Wick's theorem has three positive terms, besides that of the vacuum.
  have wick := (le_add_of_nonneg_left (sq_nonneg _)).trans_eq
    (C.crossed_triple s C.w (uniform Ψ <| · + p))
  simp only [destroy_shift] at wick
  grw [X_apply, norm_ofReal_smul_sq, e, wick, sub_le_self _ (by positivity), two, two, two, bare,
    convolve_comm]
  have total (j k l : G) : l + (k + j) + p = 0 ↔ l = -p - j - k := by grind only
  refine le_of_eq ?_
  simp [uniform_apply, total, apply_ite (norm (E := E)), one, convolve, perVolume, mul_pow,
    mul_left_comm _ C.τ, ← mul_sum]
  --> ⊢ C.τ ^ 2 * C.w s p ^ 2 * (∑ x, C.w (s + 1) x ^ 2 * ∑ x_1, C.w (s + 2) x_1 ^ 2 * C.w (s + 3) (-p - x - x_1) ^ 2 + K.electrons / C.τ * (C.excitations Ψ / C.τ) + K.electrons / C.τ * (C.excitations Ψ / C.τ) + K.electrons / C.τ * (C.excitations Ψ / C.τ)) = C.τ * (C.τ * (C.w s p ^ 2 * ∑ i, C.w (s + 1) i ^ 2 * ∑ x, C.w (s + 2) x ^ 2 * C.w (s + 3) (-p - i - x) ^ 2)) + …
  field

/-- **The drift of a one-body term.** -/
theorem grows_count {weight : G → ℝ} (pos : ∀ k, 0 ≤ weight k) :
    Grows C.generator (C.count s weight) Ψ
      (perVolume C.τ (fun k => bare (perVolume C.τ) C.w s k * weight k) +
        3 * K.electrons * C.excitations Ψ * perVolume C.τ fun k => C.w s k ^ 2 * weight k) := by
  replace pos (k) := mul_nonneg C.τ_pos.le (pos k)
  --> pos : ∀ (k : G), 0 ≤ C.τ * weight k
  refine (C.generates.grows_squares pos _).mono ?_
  --> ⊢ ∑ i, C.τ * weight i * ‖(C.a (s, i)) (C.generator Ψ) - C.generator ((C.a (s, i)) Ψ)‖ ^ 2 ≤ … + …
  simp only [a_generator, perVolume, mul_sum, ← sum_add_distrib]
  --> ⊢ ∑ x, C.τ * weight x * ‖(C.X s x) Ψ‖ ^ 2 ≤ ∑ x, (C.τ * (bare (perVolume C.τ) C.w s x * weight x) + 3 * K.electrons * C.excitations Ψ * (C.τ * (C.w s x ^ 2 * weight x)))
  exact sum_le_sum fun k _ => by
    --> k : G;  x✝ : k ∈ univ
    --> ⊢ C.τ * weight k * ‖(C.X s k) Ψ‖ ^ 2 ≤ C.τ * (bare (perVolume C.τ) C.w s k * weight k) + 3 * K.electrons * C.excitations Ψ * (C.τ * (C.w s k ^ 2 * weight k))
    linarith [mul_le_mul_of_nonneg_left (D.norm_X_le s k h one) (pos k)]

/-- **The source falls.** -/
theorem drift_source :
    drift C.generator (C.source H K) Ψ ≤ 2 * K.ceiling * K.blocking * C.excitations Ψ - K.gain := by
  obtain ⟨-, -, pos, -⟩ := D.signs
  --> pos : 0 < K.ceiling
  have le := neg_le_of_abs_le
    (D.commutator_le 0 h one D.w_mem D.modes_mem (u := fun q => min (H.potential q / K.ceiling) 1)
      fun q => by rw [abs_of_nonneg (by positivity [D.nonneg q])]; /-> q : G  ⊢ min (H.potential q / K.ceiling) 1 ≤ 1 -/ simp)
  have uncapped (q x) : H.potential q * (convolve (perVolume C.τ) (C.w 0) (C.w 1) q * x) =
      K.ceiling *
        (min (H.potential q / K.ceiling) 1 * (convolve (perVolume C.τ) (C.w 0) (C.w 1) q * x)) := by
    obtain le | zero := D.gap true q
    --> le : H.potential q ≤ K.ceiling
    · rw [min_eq_left ((div_le_one pos).2 le)]; /-> ⊢ … = K.ceiling * (H.potential q / K.ceiling * …) -/ field
    --> zero : ∀ (k : G), H.modes (excited true) k * H.modes (excited true + 1) (q - k) = 0
    have e (k) : C.w 0 k * C.w 1 (q - k) = 0 := by
      grind only [show H.modes 0 k * H.modes 1 _ = 0 from zero k, D.modes 0 k, D.modes 1 (q - k)]
    simp [convolve, perVolume, e]
  have gain := D.gain
  --> gain : K.gain < 2 * perVolume C.τ fun q => H.potential q * (convolve (perVolume C.τ) (C.w 0) (C.w 1) q * convolve (perVolume C.τ) (C.w 2) (C.w 3) (-q))
  simp only [mul_comm (C.w _ _), D.modes_mul, zero_sub, perVolume, uncapped, ← mul_sum] at le gain
  -- The source commutes with `T`, since both only create.
  --> gain : K.gain < 2 * (C.τ * (K.ceiling * ∑ i, min (H.potential i / K.ceiling) 1 * (convolve (perVolume C.τ) (C.w 0) (C.w 1) i * convolve (perVolume C.τ) (C.w 2) (C.w 3) (-i))))
  have comm (u) : C.T (C.double H.modes u 0 Ψ) = C.double H.modes u 0 (C.T Ψ) := by
    simp [double, pair_apply, T_star]
  have e : C.T = ((-C.τ : ℝ) : ℂ) • C.double C.w 1 0 := by ext; /-> ⊢ C.T x✝ = (↑(-C.τ) • C.double C.w 1 0) x✝ -/ simp [T, double_one]
  rw [source, drift_smul]
  --> ⊢ 2 * C.τ ^ 2 * K.ceiling * drift C.generator (C.double H.modes (fun q => min (H.potential q / K.ceiling) 1) 0) Ψ ≤ …
  simp only [drift, mean, generator, sub_apply, mul_apply_eq_comp, map_sub, comm]
  --> ⊢ 2 * C.τ ^ 2 * K.ceiling * ⟪Ψ, … (C.T Ψ) - (C.double H.modes (fun q => min (H.potential q / K.ceiling) 1) 0) ((star C.T) Ψ) - ((C.double H.modes (fun q => min (H.potential q / K.ceiling) 1) 0) (C.T Ψ) - (star C.T) ((C.double H.modes (fun q => min (H.potential q / K.ceiling) 1) 0) Ψ))⟫.re ≤ …
  rw [sub_sub_sub_cancel_left, inner_sub_right, (inner_star_apply ..).2,
    ← (inner_star_apply _ Ψ _).1, e]
  --> ⊢ 2 * C.τ ^ 2 * K.ceiling * (⟪(↑(-C.τ) • C.double C.w 1 0) Ψ, … Ψ⟫ - ⟪(star …) Ψ, (star (↑(-C.τ) • C.double C.w 1 0)) Ψ⟫).re ≤ …
  simp only [star_smul, smul_apply, inner_smul_left, inner_smul_right, Complex.star_def,
    Complex.conj_ofReal, Complex.sub_re, Complex.re_ofReal_mul]
  --> ⊢ 2 * C.τ ^ 2 * K.ceiling * (-C.τ * ⟪(C.double C.w 1 0) Ψ, …⟫.re - -C.τ * ⟪…, (star (C.double C.w 1 0)) Ψ⟫.re) ≤ …
  linear_combination 2 * K.ceiling * le + gain

/-- **All three inequalities.** -/
theorem rates_hold : K.Hold C.generator (C.source H K) (C.excitationEnergy H) (C.count 1 1) Ψ := by
  obtain ⟨_, holes, le, -, pos, -⟩ := And.intro C.τ_pos D.signs
  --> left✝ : 0 < C.τ;  holes : 0 < K.holes;  le : K.holes ≤ K.electrons;  pos : 0 < K.balance
  have := holes.trans_le le
  --> this : 0 < K.electrons
  have number : 0 ≤ C.excitations Ψ := by simp [excitations, count, mean_squares]; /-> ⊢ 0 ≤ ∑ i, C.τ * ‖(C.a (1, i)) Ψ‖ ^ 2 -/ positivity
  refine ⟨by grw [D.drift_source h one, D.drag]; /-> ⊢ K.drag * C.excitations Ψ - K.gain ≤ K.drag * mean (C.count 1 1) Ψ - K.gain -/ rfl,
    ((Grows.sum _ fun s => D.grows_count s h one (by simp)).add
      (C.generates.grows_squares (fun q => by positivity [D.nonneg q]) _)).mono ?_,
    (D.grows_count 1 h one (by simp)).mono ?_⟩ <;> rw [← excitations]
  --> ⊢ ∑ i, ((perVolume C.τ fun k => bare (perVolume C.τ) C.w i k * max (Hamiltonian.level (perVolume C.τ) H i k) 0) + 3 * K.electrons * C.excitations Ψ * perVolume C.τ fun k => C.w i k ^ 2 * max (Hamiltonian.level (perVolume C.τ) H i k) 0) + ∑ i, C.τ ^ 2 / 2 * H.potential i * ‖(C.charge H i) (C.generator Ψ) - C.generator ((C.charge H i) Ψ)‖ ^ 2 ≤ K.cost + K.strain * C.excitations Ψ
  · -- The generator either creates a new charge, or destroys one.
    have split (x y : E) :
        ‖x + y‖ ^ 2 ≤ (1 + K.balance) * ‖x‖ ^ 2 + (1 + 1 / K.balance) * ‖y‖ ^ 2 := by
      grw [norm_add_le]; field_simp; /-> ⊢ (‖x‖ + ‖y‖) ^ 2 * K.balance ≤ ‖x‖ ^ 2 * K.balance * (1 + K.balance) + ‖y‖ ^ 2 * (K.balance + 1) -/ linarith [sq_nonneg (K.balance * ‖x‖ - ‖y‖)]
    have both := sum_le_sum (s := univ) fun q _ => mul_le_mul_of_nonneg_left
      (split (C.newCharge H q Ψ) (star (C.newCharge H (-q)) Ψ)) (D.nonneg q)
    --> both : ∑ i, H.potential i * ‖(C.newCharge H i) Ψ + (star (C.newCharge H (-i))) Ψ‖ ^ 2 ≤ ∑ i, H.potential i * ((1 + K.balance) * ‖(C.newCharge H i) Ψ‖ ^ 2 + (1 + 1 / K.balance) * ‖(star (C.newCharge H (-i))) Ψ‖ ^ 2)
    have reverse := sum_opposite fun q => H.potential q * ‖star (C.newCharge H q) Ψ‖ ^ 2
    --> reverse : ∑ q, H.potential (-q) * ‖(star (C.newCharge H (-q))) Ψ‖ ^ 2 = ∑ q, H.potential q * ‖(star (C.newCharge H q)) Ψ‖ ^ 2
    simp only [D.even] at reverse
    --> reverse : ∑ x, H.potential x * ‖(star (C.newCharge H (-x))) Ψ‖ ^ 2 = …
    linear_combination (norm := skip) C.τ ^ 4 / 2 * both +
      (1 + K.balance) / 2 * D.newCharge_le h one +
      (2 + K.balance + 1 / K.balance) * D.star_newCharge_le h + D.cost.le +
      C.excitations Ψ * D.strain.le
    simp only [D.charge_generator, ← Complex.ofReal_neg, norm_ofReal_smul_sq, D.ladder_self,
      mul_assoc, mul_add, mul_sub, mul_left_comm (H.potential _), sum_add_distrib, sum_sub_distrib,
      ← mul_sum, reverse]
    exact le_of_eq (by ring)
  --> ⊢ ((perVolume C.τ fun k => bare (perVolume C.τ) C.w 1 k * 1 k) + 3 * K.electrons * C.excitations Ψ * perVolume C.τ fun k => C.w 1 k ^ 2 * 1 k) ≤ K.birth + K.breeding * C.excitations Ψ
  · have mass : perVolume C.τ (C.w 1 · ^ 2) ≤ K.holes :=
      (le_div_iff₀' C.τ_pos).1 (D.isOrbital 1 (D.w_mem 1)).mass
    simp only [Pi.one_apply, mul_one]
    --> ⊢ ((perVolume C.τ fun k => bare (perVolume C.τ) C.w 1 k) + 3 * K.electrons * C.excitations Ψ * perVolume C.τ fun k => C.w 1 k ^ 2) ≤ …
    grw [mass, ← D.breeding, ← D.birth.le, mul_right_comm]

omit h one in
/-- **The chain in a box.** Some state has this energy, although we don't know which. -/
theorem exists_excess_le {b s n : ℝ} (path : K.LeadTo b s n) :
    ∃ Ψ, C.Reaches Ψ ∧ ‖Ψ‖ = 1 ∧ C.excess Ψ H ≤ b + s + 2 * K.ceiling * K.holes * n := by
  obtain ⟨holes, le, _, -, strain⟩ := D.signs
  --> holes : 0 < K.holes;  le : K.holes ≤ K.electrons;  left✝ : 0 < K.ceiling;  strain : 0 ≤ K.strain
  have := holes.trans_le le
  --> this : 0 < K.electrons
  obtain ⟨Ω, empty, one⟩ : ∃ Ω, (∀ i, C.a i Ω = 0) ∧ ‖Ω‖ = 1 :=
    ⟨_, (C.vacuum _).2 ⟨_, rfl⟩, norm_smul_inv_norm C.sea_ne⟩
  obtain ⟨Ψ, h, one, low⟩ := path.attains (β := 2 * K.ceiling * K.holes) C.generates
    ⟨D.drag.trans' (by unfold Sizes.blocking; positivity), strain,
      D.breeding.trans' (by positivity)⟩
    (fun _ => D.rates_hold) ⟨Ω, fun _ _ => by simp [HasTotal, empty], one,
      by rw [mean, ← (inner_star_apply ..).1]; /-> ⊢ ⟪(star (C.source H K)) Ω, Ω⟫.re = 0 -/ simp [source, double, star_pair_apply, empty],
      by simp [excitationEnergy, count, mean_squares, charge, scatter_apply, empty]⟩
    zero_le_one (by positivity)
  --> Ψ : E;  h : Ψ ∈ C.reachable;  one : ‖Ψ‖ = 1
  --> low : mean (C.source H K + ↑1 • C.excitationEnergy H + ↑(2 * K.ceiling * K.holes) • C.count 1 1) Ψ ≤ b + 1 * s + 2 * K.ceiling * K.holes * n
  simp only [mean_add, mean_smul, one_mul] at low
  --> low : mean (C.source H K) Ψ + mean (C.excitationEnergy H) Ψ + 2 * K.ceiling * K.holes * mean (C.count 1 1) Ψ ≤ b + s + 2 * K.ceiling * K.holes * n
  exact ⟨Ψ, h, one, (D.excess_le h one).trans low⟩

end Descends

end Jellium.Doubles.Ansatz

end

end Jellium.Upper.Descent.Drifts

section Jellium.Upper.Descent.Coulomb

/-!
# The potential of a box is at most twice Coulomb's

A density wave in a window has charges on the surface. They can double its energy, however large the
box, and do worse in a skew one. To see that they do no more, we bound the Fourier transform of the
window by a product of three functions `sin x / x`.

The potential of a box tends weakly to Coulomb's, which suffices for integrals. But our operator
inequalities need a bound at every momentum, which is `boxPotential_le`.

## The folder

`Links` is the method, for any finite quantum system. The other files apply it to the gas, with the
quasiparticles and the cluster operator `T` of `Upper/Doubles`.

* `Coulomb` bounds the potential. `Pairs` and `Dipoles` draw two consequences from Pauli's
  principle.
* `Terms` defines the Hamiltonians of the chain, and `Drifts` bounds their commutators with `T - T†`
  by the rates of `Formula`.
* `Bound` passes to the infinite gas, and `Main` evaluates the chain.
-/

open MeasureTheory Filter Real Set Jellium.Math
open scoped Topology Shortcuts RealInnerProductSpace

noncomputable section

namespace Jellium.Boxes

/-! ### One dimension -/

/-- Fejér's integral, by writing `1 / x ^ 2` as a mixture of exponentials. -/
theorem integral_sinc_sq : ∫ x, sinc x ^ 2 = π := by
  -- We integrate this kernel over a quadrant, in both orders.
  let K (t x : ℝ) := 4 * sin x ^ 2 * (t * exp (-(2 * x * t)))
  have first (t) (ht : 0 < t) : ∫ x in Ioi 0, K t x = (1 + t ^ 2)⁻¹ := by
    have neg (y) : (⟨-2 * t, y⟩ : ℂ).re < 0 := by simpa
    have hi (y) := integrableOn_exp_mul_complex_Ioi (neg y) 0
    --> hi : ∀ (y : ℝ), IntegrableOn (fun x => Complex.exp ({ re := -2 * t, im := y } * ↑x)) (Ioi 0) volume
    have e := congrArg (2 * t * ·) (integral_re ((hi 0).sub (hi 2)))
    --> e : 2 * t * ∫ (x : ℝ) in Ioi 0, RCLike.re (((fun x => Complex.exp ({ re := -2 * t, im := 0 } * ↑x)) - fun x => Complex.exp ({ re := -2 * t, im := 2 } * ↑x)) x) = 2 * t * RCLike.re (∫ (x : ℝ) in Ioi 0, ((fun x => Complex.exp ({ re := -2 * t, im := 0 } * ↑x)) - fun x => Complex.exp ({ re := -2 * t, im := 2 } * ↑x)) x)
    simp only [← integral_const_mul, integral_sub' (hi _) (hi _),
      integral_exp_mul_complex_Ioi (neg _)] at e
    --> e : ∫ (a : ℝ) in Ioi 0, 2 * t * RCLike.re (… a) = 2 * t * RCLike.re (-Complex.exp ({ re := -2 * t, im := 0 } * ↑0) / { re := -2 * t, im := 0 } - -Complex.exp ({ re := -2 * t, im := 2 } * ↑0) / { re := -2 * t, im := 2 })
    convert e using 1
    --> ⊢ ∫ (x : ℝ) in Ioi 0, K t x = ∫ (a : ℝ) in Ioi 0, 2 * t * RCLike.re (((fun x => Complex.exp ({ re := -2 * t, im := 0 } * ↑x)) - fun x => Complex.exp ({ re := -2 * t, im := 2 } * ↑x)) a)
    · congr! 2; simp [K, Complex.exp_re, cos_two_mul, sin_sq]; /-> ⊢ 4 * (1 - cos x✝ ^ 2) * (t * rexp (-(2 * x✝ * t))) = 2 * t * (rexp (-(2 * t * x✝)) - rexp (-(2 * t * x✝)) * (2 * cos x✝ ^ 2 - 1)) -/ ring_nf
    --> ⊢ (1 + t ^ 2)⁻¹ = 2 * t * RCLike.re (-Complex.exp ({ re := -2 * t, im := 0 } * ↑0) / { re := -2 * t, im := 0 } - -Complex.exp ({ re := -2 * t, im := 2 } * ↑0) / { re := -2 * t, im := 2 })
    · simp [Complex.div_re]; /-> ⊢ (1 + t ^ 2)⁻¹ = 2 * t * (t⁻¹ * 2⁻¹ - 2 * t / (2 * t * (2 * t) + 2 * 2)) -/ field
  have second (x) (hx : 0 < x) : ∫ t in Ioi 0, K t x = sinc x ^ 2 := by
    have e := integral_rpow_mul_exp_neg_mul_Ioi two_pos (mul_pos two_pos hx)
    --> e : ∫ (t : ℝ) in Ioi 0, t ^ (2 - 1) * rexp (-(2 * x * t)) = (1 / (2 * x)) ^ 2 * Gamma 2
    norm_num at e
    --> e : ∫ (t : ℝ) in Ioi 0, t * rexp (-(2 * x * t)) = (x⁻¹ * (1 / 2)) ^ 2
    rw [integral_const_mul, e, sinc_of_ne_zero hx.ne']
    --> ⊢ 4 * sin x ^ 2 * (x⁻¹ * (1 / 2)) ^ 2 = (sin x / x) ^ 2
    ring
  have pos := ae_restrict_mem (μ := volume) (measurableSet_Ioi (a := (0 : ℝ)))
  --> pos : ∀ᵐ (x : ℝ) ∂volume.restrict (Ioi 0), x ∈ Ioi 0
  have swap := integral_integral_swap (f := K) (μ := volume.restrict (Ioi 0))
    (ν := volume.restrict (Ioi 0)) ((integrable_prod_iff (by fun_prop)).2
      ⟨pos.mono fun t ht => .of_integral_ne_zero ((first t ht).trans_ne (by positivity)),
        integrable_inv_one_add_sq.restrict.congr (pos.mono fun t (ht : 0 < t) => by
          --> t : ℝ;  ht : 0 < t
          --> ⊢ (fun x => (1 + x ^ 2)⁻¹) t = (fun x => ∫ (y : ℝ) in Ioi 0, ‖Function.uncurry K (x, y)‖) t
          simpa [K, abs_of_pos ht] using (first t ht).symm)⟩)
  --> swap : ∫ (x : ℝ) in Ioi 0, ∫ (y : ℝ) in Ioi 0, K x y = ∫ (y : ℝ) in Ioi 0, ∫ (x : ℝ) in Ioi 0, K x y
  rw [integral_congr_ae (pos.mono first), integral_congr_ae (pos.mono second)] at swap
  --> swap : ∫ (a : ℝ) in Ioi 0, (1 + a ^ 2)⁻¹ = ∫ (a : ℝ) in Ioi 0, sinc a ^ 2
  have even (x) : sinc |x| = sinc x := by obtain e | e := abs_choice x <;> simp [e]
  simpa [even, mul_div_cancel₀] using
    (integral_comp_abs (f := (sinc · ^ 2))).trans (congrArg _ swap.symm)

theorem integrable_sinc_sq : Integrable (sinc · ^ 2) :=
  .of_integral_ne_zero (integral_sinc_sq.trans_ne pi_ne_zero)

/-- If a function vanishes at infinity, then its difference from a translate has the integral zero.
The function itself need not be integrable. -/
theorem integral_sub_translate {g : ℝ → ℝ} (hg : Continuous g) (lim : Tendsto g (cocompact ℝ) (𝓝 0))
    {C : ℝ} (le : ∀ x, ‖g x‖ ≤ C) (a : ℝ) : ∫ x, g (x + a) - g x = 0 := by
  by_cases hi : Integrable fun x => g (x + a) - g x
  swap
  --> hi : ¬Integrable (fun x => g (x + a) - g x) volume
  exact integral_undef hi
  --> hi : Integrable (fun x => g (x + a) - g x) volume
  have ends {l : Filter ℝ} [l.IsCountablyGenerated] (h : l ≤ cocompact ℝ) :=
    intervalIntegral.tendsto_integral_filter_of_dominated_convergence (μ := volume) (a := 0)
      (b := a) (F := fun x t => g (x + t)) (fun _ => C) (.of_forall (by fun_prop))
      (by simp only [le]; simp) (by simp) (.of_forall fun t _ =>
        lim.comp ((Homeomorph.addRight t).isClosedEmbedding.tendsto_cocompact.mono_left h))
  --> ends : ∀ {l : Filter ℝ} [l.IsCountablyGenerated], l ≤ cocompact ℝ → Tendsto (fun n => ∫ (x : ℝ) in 0..a, g (n + x)) l (𝓝 (∫ (x : ℝ) in 0..a, 0))
  refine (integral_of_hasDerivAt_of_tendsto (fun x => ?_) hi (ends atBot_le_cocompact)
    (ends atTop_le_cocompact)).trans (sub_self _)
  --> x : ℝ  ⊢ HasDerivAt (fun n => ∫ (x : ℝ) in 0..a, g (n + x)) (g (x + a) - g x) x
  have primitive (x) := (hg.integral_hasStrictDerivAt 0 x).hasDerivAt
  --> primitive : ∀ (x : ℝ), HasDerivAt (fun u => ∫ (x : ℝ) in 0..u, g x) (g x) x
  simpa [intervalIntegral.integral_interval_sub_left, hg.intervalIntegrable] using
    ((primitive _).comp_add_const x a).fun_sub (primitive x)

/-- **The factor 2.** This integrand has two equal peaks. The one at `-j π` is the density wave
itself, and the one at 0 comes from its charges on the surface. -/
theorem integral_two_peaks (j : ℤ) :
    letI f (x) := sinc (x + j * π) ^ 2 * (j * π / x) ^ 2
    Integrable f ∧ ∫ x, f x ≤ 2 * π := by
  obtain rfl | ne := eq_or_ne j 0
  --> ⊢ Integrable (fun x => sinc (x + ↑0 * π) ^ 2 * (↑0 * π / x) ^ 2) volume ∧ ∫ (x : ℝ), (fun x => sinc (x + ↑0 * π) ^ 2 * (↑0 * π / x) ^ 2) x ≤ 2 * π
  simp [pi_pos.le]
  --> ne : j ≠ 0
  have same (x) : sin (x + j * π) ^ 2 = sin x ^ 2 := by
    rw [← sq_abs]; /-> ⊢ |sin (x + ↑j * π)| ^ 2 = sin x ^ 2 -/ simp [sin_add_int_mul_pi]
  replace ne : j * π ≠ 0 := by positivity
  generalize j * π = a at *
  --> a : ℝ;  same : ∀ (x : ℝ), sin (x + a) ^ 2 = sin x ^ 2;  ne : a ≠ 0
  --> ⊢ Integrable (fun x => sinc (x + a) ^ 2 * (a / x) ^ 2) volume ∧ ∫ (x : ℝ), (fun x => sinc (x + a) ^ 2 * (a / x) ^ 2) x ≤ 2 * π
  have hi := integrable_sinc_sq.fun_add (integrable_sinc_sq.comp_add_right a)
  --> hi : Integrable (fun i => sinc i ^ 2 + sinc (i + a) ^ 2) volume
  have off := (volume.ae_ne (0 : ℝ)).and
    ((volume.ae_ne (-a)).mono fun _ => mt add_eq_zero_iff_eq_neg.1)
  --> off : ∀ᵐ (x : ℝ), x ≠ 0 ∧ ¬x + a = 0
  have hf : Integrable fun x => sinc (x + a) ^ 2 * (a / x) ^ 2 := (hi.const_mul 2).mono'
    (Measurable.aestronglyMeasurable (by fun_prop)) (off.mono fun x ⟨h, h'⟩ => by
      --> x : ℝ;  x✝ : x ≠ 0 ∧ ¬x + a = 0;  h : x ≠ 0;  h' : ¬x + a = 0
      --> ⊢ ‖sinc (x + a) ^ 2 * (a / x) ^ 2‖ ≤ 2 * (sinc x ^ 2 + sinc (x + a) ^ 2)
      rw [norm_of_nonneg (by positivity)]
      --> ⊢ sinc (x + a) ^ 2 * (a / x) ^ 2 ≤ 2 * (sinc x ^ 2 + sinc (x + a) ^ 2)
      simp only [sinc_of_ne_zero h, sinc_of_ne_zero h', div_pow, same]
      --> ⊢ sin x ^ 2 / (x + a) ^ 2 * (a ^ 2 / x ^ 2) ≤ 2 * (sin x ^ 2 / x ^ 2 + sin x ^ 2 / (x + a) ^ 2)
      exact (le_add_of_nonneg_right (sq_nonneg (sin x / x + sin x / (x + a)))).trans_eq (by field))
  -- The cross term of the partial fractions is the difference between a function and its translate.
  have zero := integral_sub_translate (g := fun x => sin x * sinc x) (C := 1 * 1) (by fun_prop)
    (squeeze_zero_norm (fun x => by
        --> x : ℝ  ⊢ ‖sin x * sinc x‖ ≤ Norm.norm⁻¹ x
        obtain rfl | h := eq_or_ne x 0; /-> ⊢ ‖sin 0 * sinc 0‖ ≤ Norm.norm⁻¹ 0 -/ simp
        --> h : x ≠ 0
        grw [sinc_of_ne_zero h, norm_eq_abs, abs_mul, abs_div, abs_sin_le_one, abs_sin_le_one]
        --> ⊢ 1 * (1 / |x|) ≤ Norm.norm⁻¹ x
        simp)
      (tendsto_norm_cocompact_atTop (E := ℝ)).inv_tendsto_atTop)
    (fun x => norm_mul_le_of_le (abs_sin_le_one x) (abs_sinc_le_one x)) a
  --> zero : ∫ (x : ℝ), sin (x + a) * sinc (x + a) - sin x * sinc x = 0
  have e := integral_sub hf hi
  --> e : ∫ (a_1 : ℝ), sinc (a_1 + a) ^ 2 * (a / a_1) ^ 2 - (sinc a_1 ^ 2 + sinc (a_1 + a) ^ 2) = (∫ (a_1 : ℝ), sinc (a_1 + a) ^ 2 * (a / a_1) ^ 2) - ∫ (a_1 : ℝ), sinc a_1 ^ 2 + sinc (a_1 + a) ^ 2
  rw [integral_add integrable_sinc_sq (integrable_sinc_sq.comp_add_right a),
    integral_add_right_eq_self (sinc · ^ 2), integral_sinc_sq, ← two_mul] at e
  --> e : ∫ (a_1 : ℝ), sinc (a_1 + a) ^ 2 * (a / a_1) ^ 2 - (sinc a_1 ^ 2 + sinc (a_1 + a) ^ 2) = (∫ (a_1 : ℝ), sinc (a_1 + a) ^ 2 * (a / a_1) ^ 2) - 2 * π
  refine ⟨hf, (sub_eq_zero.1 (e.symm.trans ((integral_congr_ae (off.mono fun x ⟨h, h'⟩ => ?_)).trans
    ((integral_const_mul (2 / a) _).trans (mul_eq_zero_of_right _ zero))))).le⟩
  --> x : ℝ;  x✝ : x ≠ 0 ∧ ¬x + a = 0;  h : x ≠ 0;  h' : ¬x + a = 0
  --> ⊢ sinc (x + a) ^ 2 * (a / x) ^ 2 - (sinc x ^ 2 + sinc (x + a) ^ 2) = 2 / a * (sin (x + a) * sinc (x + a) - sin x * sinc x)
  simp only [sinc_of_ne_zero h, sinc_of_ne_zero h', div_pow, ← mul_div_assoc, ← sq, same]
  --> ⊢ sin x ^ 2 / (x + a) ^ 2 * a ^ 2 / x ^ 2 - (sin x ^ 2 / x ^ 2 + sin x ^ 2 / (x + a) ^ 2) = 2 / a * (sin x ^ 2 / (x + a) - sin x ^ 2 / x)
  field

/-- Smoothing the edges of an interval can only shrink its transform. -/
theorem norm_integral_windowProfile_le {L δ p : ℝ} (hδ : 0 < δ) (hL : δ ≤ L) (hp : p ≠ 0) :
    ‖∫ t : ℝ, Complex.exp (-p * t * .I) * (windowProfile L δ t ^ 2 : ℝ)‖ ≤
      L * |sinc (L * p / 2)| := by
  have pos := hδ.trans_le hL
  -- The squared window is a smooth step, less the same step at `L`.
  --> pos : 0 < L
  let σ (t) := (1 - cos (π * smoothTransition (t / δ))) / 2
  have zero {t} (h : t ≤ 0) :=
    smoothTransition.zero_of_nonpos (div_nonpos_of_nonpos_of_nonneg h hδ.le)
  --> zero : ∀ {t : ℝ}, t ≤ 0 → (t / δ).smoothTransition = 0
  have one {t} (h : δ ≤ t) := smoothTransition.one_of_one_le ((one_le_div hδ).2 h)
  --> one : ∀ {t : ℝ}, δ ≤ t → (t / δ).smoothTransition = 1
  have edges (t) : windowProfile L δ t ^ 2 = σ t - σ (t - L) := by
    rw [windowProfile, sin_sq_eq_half_sub, ← mul_assoc, mul_div_cancel₀ _ two_ne_zero]
    --> ⊢ 1 / 2 - cos (π * ((t / δ).smoothTransition - ((t - L) / δ).smoothTransition)) / 2 = σ t - σ (t - L)
    obtain h | h := le_total t L <;>
      [simp [σ, zero, h]; simp [σ, one (hL.trans h), mul_sub]] <;> ring
  -- The slope of an edge is a probability density.
  have rises (t) : 0 ≤ deriv σ t := Monotone.deriv_nonneg fun x y h => by
    --> t x y : ℝ;  h : x ≤ y  ⊢ σ x ≤ σ y
    dsimp only [σ]; gcongr (1 - ?_) / _
    --> ⊢ cos (π * (y / δ).smoothTransition) ≤ cos (π * (x / δ).smoothTransition)
    exact cos_le_cos_of_nonneg_of_le_pi (mul_nonneg pi_pos.le (smoothTransition.nonneg _))
      (mul_le_of_le_one_right pi_pos.le (smoothTransition.le_one _))
      (mul_le_mul_of_nonneg_left (smoothTransition.monotone (by gcongr)) pi_pos.le)
  have smooth : ContDiff ℝ (1 : ℕ∞) σ := by fun_prop
  have slope (t) := (smooth.differentiable one_ne_zero t).hasDerivAt
  --> slope : ∀ (t : ℝ), HasDerivAt σ (deriv σ t) t
  have low : EqOn σ 0 (Iio 0) := fun t h => by simp [σ, zero (le_of_lt h)]
  have high : EqOn σ 1 (Ioi δ) := fun t h => by simp [σ, one (le_of_lt h)]
  have hσ : Integrable (deriv σ) := (smooth.continuous_deriv le_rfl).integrable_of_hasCompactSupport
    (.intro (isCompact_Icc (a := 0) (b := δ)) fun t h =>
      (not_and_or.1 h).elim (fun h => by simpa using low.deriv isOpen_Iio (not_le.1 h))
        (fun h => by simpa using high.deriv isOpen_Ioi (not_le.1 h)))
  have total : _ = (1 - 0 : ℝ) := integral_of_hasDerivAt_of_tendsto slope hσ
    (EventuallyEq.tendsto ((eventually_lt_atBot 0).mono low))
    (EventuallyEq.tendsto ((eventually_gt_atTop δ).mono high))
  --> total : ∫ (x : ℝ), deriv σ x = 1 - 0
  have hw : Integrable (windowProfile L δ · ^ 2) :=
    (contDiff_windowProfile.continuous.pow 2).integrable_of_hasCompactSupport
      (.intro (isCompact_Icc (a := 0) (b := L + δ)) fun t h => by
        --> t : ℝ;  h : t ∉ Icc 0 (L + δ)  ⊢ (windowProfile L δ ^ 2) t = 0
        simpa using
          windowProfile_eq_zero hδ pos.le ((not_and_or.1 h).imp le_of_not_ge le_of_not_ge))
  simp only [edges] at hw ⊢
  --> hw : Integrable (fun x => σ x - σ (x - L)) volume
  --> ⊢ ‖∫ (t : ℝ), Complex.exp (-↑p * ↑t * Complex.I) * ↑(σ t - σ (t - L))‖ ≤ L * |sinc (L * p / 2)|
  clear_value σ
  -- We integrate by parts. The two edges then differ only by a phase.
  let u (t : ℝ) := Complex.exp (-p * t * .I)
  have unit (t) : ‖u t‖ = 1 := by simp [u, Complex.norm_exp]
  have hi {f : ℝ → ℝ} (h : Integrable f) : Integrable fun t => u t * f t :=
    h.ofReal.bdd_mul (by fun_prop) (.of_forall (unit · |>.le))
  have parts :=
    integral_mul_deriv_eq_deriv_mul_of_integrable (u := u) (u' := fun t => -p * .I * u t)
      (fun t _ => ((((hasDerivAt_id t).ofReal_comp.const_mul _).mul_const _).cexp).congr_deriv
        (by simp [u]; /-> t : ℝ;  x✝ : t ∈ tsupport fun y => ↑(σ y - σ (y - L))  ⊢ Complex.exp (-(↑p * ↑t * Complex.I)) * (↑p * Complex.I) = ↑p * Complex.I * Complex.exp (-(↑p * ↑t * Complex.I)) -/ ring))
      (fun t _ => ((slope t).fun_sub ((slope _).comp_sub_const t L)).ofReal_comp)
      (hi (hσ.sub (hσ.comp_sub_right L)))
      (by simpa only [Pi.mul_def, mul_assoc] using (hi hw).const_mul (-p * .I)) (hi hw)
  --> parts : ∫ (x : ℝ), u x * ↑(deriv σ x - deriv σ (x - L)) = -∫ (x : ℝ), -↑p * Complex.I * u x * ↑(σ x - σ (x - L))
  have shift : ∫ t, u t * deriv σ (t - L) = u L * ∫ t, u t * deriv σ t := by
    rw [← integral_add_right_eq_self _ L, ← integral_const_mul]
    --> ⊢ ∫ (x : ℝ), u (x + L) * ↑(deriv σ (x + L - L)) ∂volume = ∫ (a : ℝ), u L * (u a * ↑(deriv σ a))
    simp only [u, ← mul_assoc, ← Complex.exp_add, add_sub_cancel_right]
    --> ⊢ ∫ (x : ℝ), Complex.exp (-↑p * ↑(x + L) * Complex.I) * ↑(deriv σ x) ∂volume = ∫ (a : ℝ), Complex.exp (-↑p * ↑L * Complex.I + -↑p * ↑a * Complex.I) * ↑(deriv σ a)
    congr! 4; push_cast; /-> ⊢ -↑p * (↑x✝ + ↑L) * Complex.I = -↑p * ↑L * Complex.I + -↑p * ↑x✝ * Complex.I -/ ring
  conv_lhs at parts => simp only [Complex.ofReal_sub, mul_sub]
  --> parts : ∫ (x : ℝ), u x * ↑(deriv σ x) - u x * ↑(deriv σ (x - L)) = …
  simp only [integral_sub (hi hσ) (hi (hσ.comp_sub_right L)), shift, ← one_sub_mul,
    mul_assoc (_ * _), integral_const_mul] at parts
  -- The transform of a probability density is at most 1.
  --> parts : (1 - u L) * ∫ (a : ℝ), u a * ↑(deriv σ a) = -(-↑p * Complex.I * ∫ (a : ℝ), u a * ↑(σ a - σ (a - L)))
  have le := (congrArg norm parts).ge
  --> le : ‖-(-↑p * Complex.I * ∫ (a : ℝ), u a * ↑(σ a - σ (a - L)))‖ ≤ ‖(1 - u L) * ∫ (a : ℝ), u a * ↑(deriv σ a)‖
  grw [norm_mul (1 - _),
    norm_integral_le_of_norm_le (f := fun t => u t * deriv σ t) hσ
      (by simp [unit, abs_of_nonneg (rises _)]), total, norm_sub_rev,
    show u L = .exp (.I * (-(L * p) : ℝ)) from congrArg Complex.exp (by push_cast; /-> le : ‖-(-↑p * Complex.I * ∫ (a : ℝ), u a * ↑(σ a - σ (a - L)))‖ ≤ ‖u L - 1‖ * (1 - 0)  ⊢ -↑p * ↑L * Complex.I = Complex.I * -(↑L * ↑p) -/ ring),
    Complex.norm_exp_I_mul_ofReal_sub_one] at le
  --> le : ‖-(-↑p * Complex.I * ∫ (a : ℝ), u a * ↑(σ a - σ (a - L)))‖ ≤ ‖2 * sin (-(L * p) / 2)‖ * (1 - 0)
  refine ((le_div_iff₀' (abs_pos.2 hp)).2 (le.trans' (by simp [u]))).trans_eq ?_
  --> ⊢ ‖2 * sin (-(L * p) / 2)‖ * (1 - 0) / |p| = L * |sinc (L * p / 2)|
  rw [sinc_of_ne_zero (by positivity)]
  --> ⊢ ‖2 * sin (-(L * p) / 2)‖ * (1 - 0) / |p| = L * |sin (L * p / 2) / (L * p / 2)|
  simp [neg_div, abs_div, abs_of_pos pos]
  --> ⊢ 2 * |sin (L * p / 2)| / |p| = L * (|sin (L * p / 2)| / (L * |p| / 2))
  field

variable {e : Fin 3 → Space} {m : ℕ} {skew : ℝ}

/-! ### Three dimensions -/

variable (e skew) in
/-- Up to this factor, squared lengths are weighted sums over the components along the edges. It is
1 for a rectangular cell. -/
def HasSkew : Prop :=
  ∃ g : Fin 3 → ℝ, (∀ i, 0 < g i) ∧
    ∀ p : Space, ∑ i, g i * ⟪p, e i⟫ ^ 2 ≤ ‖p‖ ^ 2 ∧ ‖p‖ ^ 2 ≤ skew * ∑ i, g i * ⟪p, e i⟫ ^ 2

/-- By Cauchy and Schwarz, a ratio of lengths is at most a mean of the ratios of components. -/
theorem HasSkew.exists_weights (h : HasSkew e skew) {k : Space} (ne : k ≠ 0) :
    ∃ w : Fin 3 → ℝ, (∀ i, 0 ≤ w i) ∧ ∑ i, w i = skew ∧
      ∀ p, (∀ i, ⟪p, e i⟫ ≠ 0) → ‖k‖ ^ 2 / ‖p‖ ^ 2 ≤ ∑ i, w i * (⟪k, e i⟫ / ⟪p, e i⟫) ^ 2 := by
  obtain ⟨g, pos, le⟩ := h
  --> g : Fin 3 → ℝ;  pos : ∀ (i : Fin 3), 0 < g i
  --> le : ∀ (p : Space), ∑ i, g i * ⟪p, e i⟫ ^ 2 ≤ ‖p‖ ^ 2 ∧ ‖p‖ ^ 2 ≤ skew * ∑ i, g i * ⟪p, e i⟫ ^ 2
  have term (p i) : 0 ≤ g i * ⟪p, e i⟫ ^ 2 := by positivity [pos i]
  obtain ⟨_, _⟩ := (pos_and_pos_or_neg_and_neg_of_mul_pos ((le k).2.trans_lt' (by positivity)))
    |>.resolve_right fun h => h.2.not_ge (Fintype.sum_nonneg (term k))
  --> left✝ : 0 < skew;  right✝ : 0 < ∑ i, g i * ⟪k, e i⟫ ^ 2
  refine ⟨fun i => skew / (∑ j, g j * ⟪k, e j⟫ ^ 2) * (g i * ⟪k, e i⟫ ^ 2),
    fun i => by positivity [pos i], by rw [← Finset.mul_sum]; field, fun p hp => ?_⟩
  --> p : Space;  hp : ∀ (i : Fin 3), ⟪p, e i⟫ ≠ 0
  --> ⊢ ‖k‖ ^ 2 / ‖p‖ ^ 2 ≤ ∑ i, (fun i => (skew / ∑ j, g j * ⟪k, e j⟫ ^ 2) * (g i * ⟪k, e i⟫ ^ 2)) i * (⟪k, e i⟫ / ⟪p, e i⟫) ^ 2
  have strict (i) (_ : i ∈ Finset.univ) : 0 < g i * ⟪p, e i⟫ ^ 2 := by positivity [pos i, hp i]
  have := Finset.sum_pos strict Finset.univ_nonempty
  --> this : 0 < ∑ i, g i * ⟪p, e i⟫ ^ 2
  grw [(le k).2, ← (le p).1]
  --> ⊢ (skew * ∑ i, g i * ⟪k, e i⟫ ^ 2) / ∑ i, g i * ⟪p, e i⟫ ^ 2 ≤ …
  convert mul_le_mul_of_nonneg_left
    (Finset.sq_sum_div_le_sum_sq_div _ (fun i => g i * ⟪k, e i⟫ ^ 2) strict)
    (div_pos ‹0 < skew› ‹0 < ∑ j, g j * ⟪k, e j⟫ ^ 2›).le using 1
  --> ⊢ … = (skew / ∑ j, g j * ⟪k, e j⟫ ^ 2) * ((∑ i, g i * ⟪k, e i⟫ ^ 2) ^ 2 / ∑ i, g i * ⟪p, e i⟫ ^ 2)
  · field
  --> ⊢ … = (skew / ∑ j, g j * ⟪k, e j⟫ ^ 2) * ∑ i, (g i * ⟪k, e i⟫ ^ 2) ^ 2 / (g i * ⟪p, e i⟫ ^ 2)
  · rw [Finset.mul_sum]; congr! 1 with i; /-> i : Fin 3;  a✝ : i ∈ Finset.univ  ⊢ … = (skew / ∑ j, g j * ⟪k, e j⟫ ^ 2) * ((g i * ⟪k, e i⟫ ^ 2) ^ 2 / (g i * ⟪p, e i⟫ ^ 2)) -/ field [(pos i).ne']

variable (he : 0 < cellVolume e)
include he

/-- An integral over space, in coordinates along the edges of a cell. -/
theorem integral_eq_edges {F : Type*} [NormedAddCommGroup F] [NormedSpace ℝ F] (f : Space → F) :
    ∫ x, f x = cellVolume e • ∫ t : Fin 3 → ℝ, f (∑ i, t i • e i) := by
  rw [(measurePreserving_sum_smul_edges he).integral_comp (measurableEmbedding_sum_smul_edges he)]
  --> ⊢ ∫ (x : Space), f x = cellVolume e • ∫ (y : Space), f y ∂ENNReal.ofReal (1 / cellVolume e) • volume
  simp [he.le, he.ne']

/-- The transform of the damping factorises along the edges. -/
theorem re_hat_damping_le {p : Space} (hp : ∀ i, ⟪p, e i⟫ ≠ 0) :
    (hat (damping e m ·) p).re ≤
      (invVolume e m)⁻¹ * ∏ i, sinc ((m + 2 : ℕ) * ⟪p, e i⟫ / 2) ^ 2 := by
  have one : (1 : ℝ) ≤ (m + 2 : ℕ) := mod_cast by omega
  have le := Finset.prod_le_prod₀ (s := .univ) (fun _ _ => norm_nonneg _) fun i _ =>
    norm_integral_windowProfile_le (by positivity)
      ((inv_le_one_of_one_le₀ (one_le_sqrt.2 one)).trans one) (hp i)
  --> le : ∏ i, ‖∫ (t : ℝ), Complex.exp (-↑⟪p, e i⟫ * ↑t * Complex.I) * ↑(windowProfile (↑(m + 2)) (√↑(m + 2))⁻¹ t ^ 2)‖ ≤ ∏ i, ↑(m + 2) * |sinc (↑(m + 2) * ⟪p, e i⟫ / 2)|
  rw [← norm_prod, ← integral_fintype_prod_volume_eq_prod] at le
  --> le : ‖∫ (x : Fin 3 → ℝ), ∏ i, Complex.exp (-↑⟪p, e i⟫ * ↑(x i) * Complex.I) * ↑(windowProfile (↑(m + 2)) (√↑(m + 2))⁻¹ (x i) ^ 2)‖ ≤ …
  have := invVolume_pos (m := m) he
  --> this : 0 < invVolume e m
  rw [re_hat_damping he, hat, integral_eq_edges he, norm_smul]
  --> ⊢ invVolume e m * (‖cellVolume e‖ * ‖∫ (t : Fin 3 → ℝ), fourierWave p (∑ i, t i • e i) * ↑(tilingWeight e (m + 2) (∑ i, t i • e i))‖) ^ 2 ≤ …
  refine (mul_le_mul_of_nonneg_left (pow_le_pow_left₀ (by positivity)
    (mul_le_mul_of_nonneg_left (le.trans_eq' ?_) (norm_nonneg _)) 2) this.le).trans_eq ?_
  --> ⊢ ‖∫ (x : Fin 3 → ℝ), ∏ i, Complex.exp (-↑⟪p, e i⟫ * ↑(x i) * Complex.I) * ↑(windowProfile (↑(m + 2)) (√↑(m + 2))⁻¹ (x i) ^ 2)‖ = …
  · simp only [tilingWeight, window, inner_dualEdge_sum he, Finset.prod_mul_distrib,
      ← Complex.exp_sum, fourierWave, ← Finset.sum_mul]
    --> ⊢ ‖∫ (x : Fin 3 → ℝ), Complex.exp ((∑ i, -↑⟪p, e i⟫ * ↑(x i)) * Complex.I) * ∏ x_1, ↑(windowProfile (↑(m + 2)) (√↑(m + 2))⁻¹ (x x_1) ^ 2)‖ = ‖∫ (t : Fin 3 → ℝ), Complex.exp (↑(-⟪p, ∑ i, t i • e i⟫) * Complex.I) * ↑((∏ x, windowProfile (↑(m + 2)) (√↑(m + 2))⁻¹ (t x)) ^ 2)‖
    simp [inner_sum, inner_smul_right, Finset.prod_pow, mul_comm]
  --> ⊢ invVolume e m * (‖cellVolume e‖ * ∏ i, ↑(m + 2) * |sinc (↑(m + 2) * ⟪p, e i⟫ / 2)|) ^ 2 = …
  · simp only [Fin.prod_univ_three, mul_pow, norm_eq_abs, sq_abs, invVolume]; /-> ⊢ (↑(m + 2) ^ 3 * cellVolume e)⁻¹ * (cellVolume e ^ 2 * (↑(m + 2) ^ 2 * sinc (↑(m + 2) * ⟪p, e 0⟫ / 2) ^ 2 * (↑(m + 2) ^ 2 * sinc (↑(m + 2) * ⟪p, e 1⟫ / 2) ^ 2) * (↑(m + 2) ^ 2 * sinc (↑(m + 2) * ⟪p, e 2⟫ / 2) ^ 2))) = (↑(m + 2) ^ 3 * cellVolume e)⁻¹⁻¹ * (sinc (↑(m + 2) * ⟪p, e 0⟫ / 2) ^ 2 * sinc (↑(m + 2) * ⟪p, e 1⟫ / 2) ^ 2 * sinc (↑(m + 2) * ⟪p, e 2⟫ / 2) ^ 2) -/ field

/-- The potential of a box is Coulomb's, blurred by the transform of the damping. -/
theorem boxPotential_eq (k : Momentum m)
    (hi : Integrable fun p => coulombHat p * (hat (damping e m ·) (p + vector e k)).re) :
    boxPotential e m k =
      overMomenta fun p => coulombHat p * (hat (damping e m ·) (p + vector e k)).re := by
  have := continuous_hat (integrable_damping (m := m) he).ofReal
  --> this : Continuous (hat fun x => ↑(damping e m x))
  rw [← (integral_boxSlice he k).2, overMomenta,
    ← (integral_of_mixture (K := coulombSlice) (by unfold coulombSlice gaussian; fun_prop)
      (fun _ _ => by unfold coulombSlice gaussian; /-> x✝¹ : ℝ;  x✝ : Space  ⊢ 0 ≤ 2 * π / |x✝¹| ^ 3 * rexp (-(4 * x✝¹ ^ 2)⁻¹ * ‖x✝‖ ^ 2) -/ positivity)
      integral_coulombSlice (Continuous.aestronglyMeasurable (by fun_prop)) hi).2,
    ← integral_const_mul]
  --> ⊢ ∫ (t : ℝ) in Ioi 0, boxSlice e m t k = ∫ (a : ℝ) in Ioi 0, ((2 * π) ^ 3)⁻¹ * ∫ (x : Space), coulombSlice a x * (hat (fun x => ↑(damping e m x)) (x + vector e k)).re
  refine setIntegral_congr_fun measurableSet_Ioi fun t (ht : 0 < t) => ?_
  --> t : ℝ;  ht : 0 < t  ⊢ boxSlice e m t k = ((2 * π) ^ 3)⁻¹ * ∫ (x : Space), coulombSlice t x * …
  rw [(boxSlice_eq he (a := (4 * t ^ 2)⁻¹) (by positivity) (by field) k).2, gaussianMass,
    div_inv_eq_mul, sqrt_mul pi_pos.le,
    (sqrt_eq_iff_eq_sq (y := 2 * t) (x := 4 * t ^ 2) (by positivity) (by positivity)).2 (by ring)]
  --> ⊢ 2 / √π / (√π * (2 * t)) ^ 3 * ∫ (k_1 : Space), RCLike.re ((fun k_2 => ↑(gaussian (4 * t ^ 2)⁻¹ k_2) * hat (fun x => ↑(damping e m x)) (k_2 + vector e k)) k_1) = …
  simp only [RCLike.re_to_complex, Complex.re_ofReal_mul, coulombSlice, mul_assoc,
    integral_const_mul, abs_of_pos ht]
  --> ⊢ 2 / √π / (√π * (2 * t)) ^ 3 * ∫ (k_1 : Space), gaussian (4 * t ^ 2)⁻¹ k_1 * (hat (fun x => ↑(damping e m x)) (k_1 + vector e k)).re = ((2 * π) ^ 3)⁻¹ * (2 * π / t ^ 3 * ∫ (a : Space), gaussian (4 * t ^ 2)⁻¹ a * (hat (fun x => ↑(damping e m x)) (a + vector e k)).re)
  simp only [← mul_assoc]
  --> ⊢ 2 / √π / (√π * 2 * t) ^ 3 * … = ((2 * π) ^ 3)⁻¹ * (2 * π / t ^ 3) * …
  congr 1
  --> ⊢ 2 / √π / (√π * 2 * t) ^ 3 = ((2 * π) ^ 3)⁻¹ * (2 * π / t ^ 3)
  field_simp
  --> ⊢ π ^ 2 = √π ^ 4
  linear_combination -(π + √π ^ 2) * sq_sqrt pi_pos.le

/-- **The potential of a box falls like Coulomb's.** -/
theorem boxPotential_le (h : HasSkew e skew) (pos : 0 ≤ skew) (k : Momentum m) :
    boxPotential e m k * ‖vector e k‖ ^ 2 ≤ 8 * π * skew := by
  obtain zero | ne := eq_or_ne (vector e k) 0
  --> zero : vector e k = 0
  simp [zero]
  --> ⊢ 0 ≤ 8 * π * skew
  positivity
  --> ne : vector e k ≠ 0
  obtain ⟨w, hw, rfl, ratio⟩ := h.exists_weights ne
  --> w : Fin 3 → ℝ;  hw : ∀ (i : Fin 3), 0 ≤ w i
  --> ratio : ∀ (p : Space), (∀ (i : Fin 3), ⟪p, e i⟫ ≠ 0) → ‖vector e k‖ ^ 2 / ‖p‖ ^ 2 ≤ ∑ i, w i * (⟪vector e k, e i⟫ / ⟪p, e i⟫) ^ 2
  --> h : HasSkew e (∑ i, w i);  pos : 0 ≤ ∑ i, w i
  --> ⊢ boxPotential e m k * ‖vector e k‖ ^ 2 ≤ 8 * π * ∑ i, w i
  have := invVolume_pos (m := m) he
  -- We measure momenta along the dual edges, in such units that those of the box are multiples of
  -- `π`.
  --> this : 0 < invVolume e m
  let d (i) := (2 / (m + 2 : ℕ) : ℝ) • dualEdge e i
  have size : cellVolume d = 8 * invVolume e m := by
    rw [show cellVolume d = |((2 / (m + 2 : ℕ) : ℝ) • Matrix.of fun i j => dualEdge e i j).det| from
        rfl, Matrix.det_smul, abs_mul,
      ← cellVolume, cellVolume_dualEdge, abs_of_pos (by positivity), invVolume, Fintype.card_fin]
    --> ⊢ (2 / ↑(m + 2)) ^ 3 * (cellVolume e)⁻¹ = 8 * (↑(m + 2) ^ 3 * cellVolume e)⁻¹
    field
  have hd : 0 < cellVolume d := by rw [size]; /-> ⊢ 0 < 8 * invVolume e m -/ positivity
  have dual (i j) : ⟪dualEdge e j, e i⟫ = if j = i then 1 else 0 := by
    simpa using inner_dualEdge_sum he (if · = i then 1 else 0) j
  -- In these coordinates, the integrand is below a sum of three products.
  let f (p) := coulombHat p * (hat (damping e m ·) (p + vector e k)).re
  let g (i j x) := sinc (x + unwrap k j * π) ^ 2 * if j = i then (unwrap k j * π / x) ^ 2 else 1
  have each (i j) : Integrable (g i j) ∧ ∫ x, g i j x ≤ (if j = i then 2 else 1) * π := by
    unfold g; split
    --> h✝ : j = i
    --> ⊢ Integrable (fun x => sinc (x + ↑(unwrap k j) * π) ^ 2 * (↑(unwrap k j) * π / x) ^ 2) volume ∧ ∫ (x : ℝ), sinc (x + ↑(unwrap k j) * π) ^ 2 * (↑(unwrap k j) * π / x) ^ 2 ≤ 2 * π
    exacts [integral_two_peaks _, by
      --> h✝ : ¬j = i
      --> ⊢ Integrable (fun x => sinc (x + ↑(unwrap k j) * π) ^ 2 * 1) volume ∧ ∫ (x : ℝ), sinc (x + ↑(unwrap k j) * π) ^ 2 * 1 ≤ 1 * π
      simp [integrable_sinc_sq.comp_add_right, integral_add_right_eq_self (sinc · ^ 2),
        integral_sinc_sq]]
  have hg (i) (_ : i ∈ Finset.univ) : Integrable fun x : Fin 3 → ℝ => w i * ∏ j, g i j (x j) :=
    (Integrable.fintype_prod (each i · |>.1)).const_mul _
  have le : ∀ᵐ x : Fin 3 → ℝ, ‖f (∑ i, x i • d i)‖ ≤
      4 * π / ‖vector e k‖ ^ 2 / invVolume e m * ∑ i, w i * ∏ j, g i j (x j) := by
    have off (a : Fin 3 → ℝ) : ∀ᵐ x : Fin 3 → ℝ, ∀ i, x i ≠ a i :=
      eventually_all.2 fun i => Measure.ae_eval_ne ..
    filter_upwards [off 0, off fun i => -(unwrap k i * π)] with x h h'
    --> x : Fin 3 → ℝ;  h : ∀ (i : Fin 3), x i ≠ 0 i;  h' : ∀ (i : Fin 3), x i ≠ -(↑(unwrap k i) * π)
    have hx (i) : ⟪∑ j, x j • d j, e i⟫ = x i * (2 / (m + 2 : ℕ)) := by
      simp [d, sum_inner, inner_smul_left, dual]
    have hk (i) : ⟪vector e k, e i⟫ = unwrap k i * π * (2 / (m + 2 : ℕ)) := by
      simp [vector, torusMomentum, latticeVector_apply, sum_inner, inner_smul_left, dual]; /-> ⊢ 2 * π / (↑m + 2) * ↑(unwrap k i) = ↑(unwrap k i) * π * (2 / (↑m + 2)) -/ ring
    generalize ∑ j, x j • d j = p at hx
    --> p : Space;  hx : ∀ (i : Fin 3), ⟪p, e i⟫ = x i * (2 / ↑(m + 2))
    --> ⊢ ‖f p‖ ≤ 4 * π / ‖vector e k‖ ^ 2 / invVolume e m * ∑ i, w i * ∏ j, g i j (x j)
    have unit : (2 / (m + 2 : ℕ) : ℝ) ≠ 0 := by positivity
    have cancel (y : ℝ) : (m + 2 : ℕ) * (y * (2 / (m + 2 : ℕ))) / 2 = y := by field
    -- Multiply the bounds on the window and on the potential.
    unfold f
    --> ⊢ ‖coulombHat p * (hat (fun x => ↑(damping e m x)) (p + vector e k)).re‖ ≤ …
    grw [show coulombHat p = 4 * π / ‖vector e k‖ ^ 2 * (‖vector e k‖ ^ 2 / ‖p‖ ^ 2) by
        unfold coulombHat; /-> ⊢ 4 * π / ‖p‖ ^ 2 = 4 * π / ‖vector e k‖ ^ 2 * (‖vector e k‖ ^ 2 / ‖p‖ ^ 2) -/ field,
      norm_of_nonneg (by rw [re_hat_damping he]; /-> ⊢ 0 ≤ 4 * π / ‖vector e k‖ ^ 2 * (‖vector e k‖ ^ 2 / ‖p‖ ^ 2) * (invVolume e m * ‖hat (fun x => ↑(tilingWeight e (m + 2) x)) (p + vector e k)‖ ^ 2) -/ positivity),
      re_hat_damping_le he fun i => by
        --> i : Fin 3  ⊢ ⟪p + vector e k, e i⟫ ≠ 0
        rw [inner_add_left, hx, hk, ← add_mul]
        --> ⊢ (x i + ↑(unwrap k i) * π) * (2 / ↑(m + 2)) ≠ 0
        exact mul_ne_zero (mt add_eq_zero_iff_eq_neg.1 (h' i)) unit,
      ratio p fun i => hx i ▸ mul_ne_zero (h i) unit]
    --> ⊢ (4 * π / ‖vector e k‖ ^ 2 * ∑ i, w i * (⟪vector e k, e i⟫ / ⟪p, e i⟫) ^ 2) * ((invVolume e m)⁻¹ * ∏ i, sinc (↑(m + 2) * ⟪p + vector e k, e i⟫ / 2) ^ 2) ≤ …
    simp only [inner_add_left, hx, hk, ← add_mul, cancel, mul_div_mul_right _ _ unit, g,
      Finset.prod_mul_distrib, Fintype.prod_ite_eq', Fin.sum_univ_three]
    exact le_of_eq (by ring)
  -- In each product, one of the three integrals is doubled.
  have total (i) : ∫ x : Fin 3 → ℝ, w i * ∏ j, g i j (x j) ≤ w i * (2 * π ^ 3) := by
    have := hw i
    --> this : 0 ≤ w i
    grw [integral_const_mul, integral_fintype_prod_volume_eq_prod,
      Finset.prod_le_prod₀ (fun _ _ => by unfold g; positivity) fun j _ => (each i j).2,
      Finset.prod_mul_distrib]
    --> ⊢ w i * ((∏ x, if x = i then 2 else 1) * ∏ x, π) ≤ w i * (2 * π ^ 3)
    simp
  have major (c) := (integrable_finsetSum _ hg).const_mul c
  --> major : ∀ (c : ℝ), Integrable (fun x => c * ∑ i, w i * ∏ j, g i j (x j)) volume
  have hf : Integrable f := by
    have := (continuous_hat (integrable_damping (m := m) he).ofReal).measurable
    --> this : Measurable (hat fun x => ↑(damping e m x))
    refine (integrable_smul_measure (by simpa) (by simp)).1
      (((measurePreserving_sum_smul_edges hd).integrable_comp_emb
        (measurableEmbedding_sum_smul_edges hd)).1
        ((major _).mono' (Measurable.aestronglyMeasurable (by unfold f coulombHat; fun_prop)) le))
  grw [boxPotential_eq he k hf, overMomenta, integral_eq_edges hd f, smul_eq_mul,
    (le_abs_self _).trans (norm_integral_le_of_norm_le (major _) le), integral_const_mul,
    integral_finsetSum _ hg, total, ← Finset.sum_mul, size]
  --> ⊢ ((2 * π) ^ 3)⁻¹ * (8 * invVolume e m * (4 * π / ‖vector e k‖ ^ 2 / invVolume e m * ((∑ i, w i) * (2 * π ^ 3)))) * ‖vector e k‖ ^ 2 ≤ 8 * π * ∑ i, w i
  exact le_of_eq (by field)

end Jellium.Boxes

end

end Jellium.Upper.Descent.Coulomb

section Jellium.Upper.Descent.Bound

/-!
# The bound from a chain of Hamiltonians

We let electrons be excited to a shell that lies well above both Fermi seas. One chain then serves
for all large boxes. The result, `Plan.IsSound.not_isLowerBound`, holds for any cell and any two
seas, and mentions no certificate.
-/

open Filter Finset Real Jellium.Math Jellium.Boxes Jellium.Doubles
open scoped Topology Shortcuts

noncomputable section

namespace Jellium.Descent

/-- A generator for the infinite gas, with the constants of its estimates. -/
structure Plan extends Sizes where
  /-- The Fermi momentum of each spin. -/
  fermi : Bool → ℝ
  /-- The least momentum of an excited electron. -/
  floor : ℝ
  /-- The greatest momentum of an excited electron. -/
  cutoff : ℝ
  /-- A factor just below 1, by which the radius of a finite sea may be wrong. -/
  margin : ℝ
  /-- Half the power of each plateau. -/
  steepness : Fin 4 → ℕ

namespace Plan

variable (T : Plan) (s : Fin 4) (k : Space)

/-- The indicator of the momenta between `floor` and `cutoff`. -/
def shell : ℝ := ballIndicator T.cutoff k * (1 - ballIndicator T.floor k)

/-- The radius that holds the modes of a species. -/
def radius : ℝ := if s.1 % 2 = 0 then T.cutoff else T.fermi (s.1 < 2) / T.margin

/-- The electrons' orbital nearly fills the shell, and that of the holes the sea. We lower the top
so that the holes' orbital ends at `margin` times the Fermi momentum, which lies inside the sea of
any large box. -/
def plateau : Plateau where
  radius := T.radius s
  width := if s.1 % 2 = 0 then (T.cutoff ^ 2 - T.floor ^ 2) / 2 else T.radius s ^ 2
  top := (T.margin ^ 4) ^ (2 * T.steepness s)
  power := 2 * T.steepness s

/-- The amplitude of a species. -/
def form : ℝ := max ((T.plateau s).arch ‖k‖) 0

/-- The Hamiltonian of the infinite gas. -/
abbrev gas : Hamiltonian Space := inSpace T.shell T.fermi

/-- The amplitude of a species, restricted to its modes in the infinite gas. -/
def orbital : ℝ := T.gas.modes s k * T.form s k

/-- The seas lie below the shell. -/
structure IsOrdered : Prop where
  scales : 0 < T.margin ∧ T.margin < 1 ∧ 0 < T.floor ∧ T.floor < T.cutoff
  seas σ : 0 < T.fermi σ ∧ T.fermi σ / T.margin < T.floor

/-- The constants are valid for any potential below `κ / q ^ 2`. -/
structure IsSound (κ : ℝ) : Prop
    extends T.IsOrdered, T.Suffice overMomenta T.gas T.orbital (ballIndicator (2 * T.cutoff)) where
  /-- The ceiling bounds the potential at the least momentum of a pair. -/
  ceiling σ : κ ≤ T.ceiling * (T.floor - T.fermi σ / T.margin) ^ 2
  /-- This is the constant of `hasPauli_plateau`. -/
  dipole s : 6 * κ * (T.plateau s).slope ^ 2 ≤ T.dipole s

variable {T} {e : Fin 3 → Space} {K : Bool → ℕ → Finset (Fin 3 → ℤ)} {κ : ℝ}

theorem tends_shell : TendsCompact e (fun _ k => T.shell (vector e k)) T.shell :=
  (tends_ball _).map (tends_ball _) fun a b => a * (1 - b)

namespace IsOrdered

variable (h : T.IsOrdered)
include h

theorem isProper : (T.plateau s).IsProper := by
  obtain ⟨⟨_, _, _, _⟩, _, -⟩ := And.intro h.scales (h.seas (s.1 < 2))
  --> left✝³ : 0 < T.margin;  left✝² : T.margin < 1;  left✝¹ : 0 < T.floor;  right✝ : T.floor < T.cutoff
  --> left✝ : 0 < T.fermi (decide (↑s < 2))
  refine ⟨?_, by dsimp only [plateau]; bound, even_two_mul _⟩
  --> ⊢ 0 < (T.plateau s).width
  dsimp only [plateau, radius]
  --> ⊢ 0 < if ↑s % 2 = 0 then (T.cutoff ^ 2 - T.floor ^ 2) / 2 else (if ↑s % 2 = 0 then T.cutoff else T.fermi (decide (↑s < 2)) / T.margin) ^ 2
  split_ifs
  --> h✝ : ↑s % 2 = 0  ⊢ 0 < (T.cutoff ^ 2 - T.floor ^ 2) / 2
  exacts [by nlinarith, by positivity]

theorem form_mem : 0 ≤ T.form s k ∧ T.form s k ≤ 1 := ⟨le_max_right ..,
  max_le ((sub_le_self _ ((h.isProper s).even.pow_nonneg _)).trans (h.isProper s).top) zero_le_one⟩

/-- In a large box, each plateau lies within its modes, and they lie within its shell. -/
theorem eventually_modes
    (hK : ∀ σ, FillsBall (fun m => torusMomentum e (m + 2)) (K σ) (T.fermi σ)) :
    ∀ᶠ m in atTop, ∀ k,
      letI χ := (inBox e T.shell K m).modes s k; letI r := ‖vector e k‖
      χ = 0 ∧ ¬0 < (T.plateau s).arch r ∨
      χ = 1 ∧ (T.plateau s).Contains r ∧ r < T.cutoff ∧ (s.1 % 2 = 0 → T.floor ≤ r) := by
  obtain ⟨⟨pos, one, floor, cutoff⟩, fermi, below⟩ := And.intro h.scales (h.seas (s.1 < 2))
  --> pos : 0 < T.margin;  one : T.margin < 1;  floor : 0 < T.floor;  cutoff : T.floor < T.cutoff
  --> fermi : 0 < T.fermi (decide (↑s < 2));  below : T.fermi (decide (↑s < 2)) / T.margin < T.floor
  filter_upwards [(hK _).1 _ (mul_lt_of_lt_one_right fermi one),
    (hK _).2 _ ((lt_div_iff₀ pos).2 (mul_lt_of_lt_one_right fermi one))] with m inner outer k
  --> m : ℕ
  --> inner : ∀ (j : Fin 3 → ℤ), ‖(torusMomentum e (m + 2)) j‖ ≤ T.fermi (decide (↑s < 2)) * T.margin → j ∈ K (decide (↑s < 2)) m
  --> outer : ∀ j ∈ K (decide (↑s < 2)) m, ‖(torusMomentum e (m + 2)) j‖ ≤ T.fermi (decide (↑s < 2)) / T.margin
  --> k : Momentum m
  have edge (lt : 0 < (T.plateau s).arch ‖vector e k‖) :
      |(T.plateau s).place ‖vector e k‖| < T.margin ^ 4 :=
    lt_of_pow_lt_pow_left₀ _ (by positivity)
      (((h.isProper s).even.pow_abs _).trans_lt (sub_pos.1 lt))
  have small := pow_lt_one₀ pos.le one four_ne_zero
  --> small : T.margin ^ 4 < 1
  have width := (h.isProper s).width
  --> width : 0 < (T.plateau s).width
  have squares {x} (hx : 0 < x) := And.intro (sq_le_sq₀ (norm_nonneg (vector e k)) hx.le)
    (sq_le_sq₀ hx.le (norm_nonneg (vector e k)))
  --> squares : ∀ {x : ℝ}, 0 < x → (‖vector e k‖ ^ 2 ≤ x ^ 2 ↔ ‖vector e k‖ ≤ x) ∧ (x ^ 2 ≤ ‖vector e k‖ ^ 2 ↔ x ≤ ‖vector e k‖)
  generalize (T.plateau s).arch _ = arch at *
  --> arch : ℝ;  edge : 0 < arch → |(T.plateau s).place ‖vector e k‖| < T.margin ^ 4
  --> ⊢ (inBox e T.shell K m).modes s k = 0 ∧ ¬0 < arch ∨ …
  simp only [Plateau.Contains, Plateau.place, one_sub_div width.ne', abs_div, abs_of_pos width,
    div_le_one width, div_lt_iff₀ width] at edge ⊢
  --> edge : 0 < arch → |(T.plateau s).width - max ((T.plateau s).radius ^ 2 - ‖vector e k‖ ^ 2) 0| < T.margin ^ 4 * (T.plateau s).width
  --> ⊢ … ∨ (inBox e T.shell K m).modes s k = 1 ∧ (‖vector e k‖ ≤ (T.plateau s).radius ∧ |(T.plateau s).width - max ((T.plateau s).radius ^ 2 - ‖vector e k‖ ^ 2) 0| ≤ (T.plateau s).width) ∧ …
  replace small := mul_lt_of_lt_one_left width small
  -- All that remains is to compare squared radii.
  --> small : T.margin ^ 4 * (T.plateau s).width < (T.plateau s).width
  by_cases kind : s.1 % 2 = 0 <;> simp only [plateau, radius, hamiltonian, kind, ite_true,
    ite_false, shell, ballIndicator, occupied] at edge small ⊢
  --> kind : ↑s % 2 = 0
  --> edge : 0 < arch → |(T.cutoff ^ 2 - T.floor ^ 2) / 2 - max (T.cutoff ^ 2 - ‖vector e k‖ ^ 2) 0| < T.margin ^ 4 * ((T.cutoff ^ 2 - T.floor ^ 2) / 2)
  --> small : T.margin ^ 4 * ((T.cutoff ^ 2 - T.floor ^ 2) / 2) < (T.cutoff ^ 2 - T.floor ^ 2) / 2
  --> ⊢ (long)
  · replace outer : _ → ‖vector e k‖ ≤ _ := outer (unwrap k)
    --> outer : unwrap k ∈ K (decide (↑s < 2)) m → ‖vector e k‖ ≤ T.fermi (decide (↑s < 2)) / T.margin
    --> ⊢ (long)
    replace squares := And.intro (squares floor) (squares (floor.trans cutoff))
    --> squares : ((‖vector e k‖ ^ 2 ≤ T.floor ^ 2 ↔ ‖vector e k‖ ≤ T.floor) ∧ (T.floor ^ 2 ≤ ‖vector e k‖ ^ 2 ↔ T.floor ≤ ‖vector e k‖)) ∧ (‖vector e k‖ ^ 2 ≤ T.cutoff ^ 2 ↔ ‖vector e k‖ ≤ T.cutoff) ∧ (T.cutoff ^ 2 ≤ ‖vector e k‖ ^ 2 ↔ T.cutoff ≤ ‖vector e k‖)
    --> ⊢ (long)
    clear inner hK; grind (splits := 30)
  --> kind : ¬↑s % 2 = 0
  --> edge : 0 < arch → |(T.fermi (decide (↑s < 2)) / T.margin) ^ 2 - max ((T.fermi (decide (↑s < 2)) / T.margin) ^ 2 - ‖vector e k‖ ^ 2) 0| < T.margin ^ 4 * (T.fermi (decide (↑s < 2)) / T.margin) ^ 2
  --> small : T.margin ^ 4 * (T.fermi (decide (↑s < 2)) / T.margin) ^ 2 < (T.fermi (decide (↑s < 2)) / T.margin) ^ 2
  --> ⊢ (if unwrap (-k) ∈ K (decide (↑s < 2)) m then 1 else 0) = 0 ∧ ¬0 < arch ∨ (if unwrap (-k) ∈ K (decide (↑s < 2)) m then 1 else 0) = 1 ∧ (‖vector e k‖ ≤ T.fermi (decide (↑s < 2)) / T.margin ∧ |(T.fermi (decide (↑s < 2)) / T.margin) ^ 2 - max ((T.fermi (decide (↑s < 2)) / T.margin) ^ 2 - ‖vector e k‖ ^ 2) 0| ≤ (T.fermi (decide (↑s < 2)) / T.margin) ^ 2) ∧ ‖vector e k‖ < T.cutoff ∧ (False → T.floor ≤ ‖vector e k‖)
  · have sea := And.intro (inner (unwrap (-k))) (outer (unwrap (-k)))
    --> sea : (‖(torusMomentum e (m + 2)) (unwrap (-k))‖ ≤ T.fermi (decide (↑s < 2)) * T.margin → unwrap (-k) ∈ K (decide (↑s < 2)) m) ∧ (unwrap (-k) ∈ K (decide (↑s < 2)) m → ‖(torusMomentum e (m + 2)) (unwrap (-k))‖ ≤ T.fermi (decide (↑s < 2)) / T.margin)
    rw [← vector, vector_neg, norm_neg] at sea
    --> sea : (‖vector e k‖ ≤ … → unwrap (-k) ∈ K (decide (↑s < 2)) m) ∧ (unwrap (-k) ∈ K (decide (↑s < 2)) m → ‖vector e k‖ ≤ …)
    rw [show T.margin ^ 4 * (_ / _) ^ 2 = (T.fermi (s.1 < 2) * T.margin) ^ 2 by field] at edge small
    --> edge : 0 < arch → … < (T.fermi (decide (↑s < 2)) * T.margin) ^ 2
    --> small : (T.fermi (decide (↑s < 2)) * T.margin) ^ 2 < (T.fermi (decide (↑s < 2)) / T.margin) ^ 2
    replace squares := And.intro (squares (mul_pos fermi pos)) (squares (div_pos fermi pos))
    clear inner outer hK
    grind (splits := 30) [sq_nonneg ‖vector e k‖]

end IsOrdered

namespace IsSound

variable (h : T.IsSound κ) (he : 0 < cellVolume e)
include h he

/-- The constants are valid in large boxes, since all the sums converge. -/
theorem eventually_suffice
    (hK : ∀ σ, FillsBall (fun m => torusMomentum e (m + 2)) (K σ) (T.fermi σ)) :
    ∀ᶠ m in atTop, T.Suffice (perVolume (invVolume e m)) (inBox e T.shell K m)
      (fun s k => (inBox e T.shell K m).modes s k * T.form s (vector e k))
      (ballIndicator (2 * T.cutoff) <| vector e ·) := by
  have sum {F f} (h : TendsCompact e F f) := (h.sum he).2
  --> sum : ∀ {F : (m : ℕ) → Momentum m → ℝ} {f : Space → ℝ}, TendsCompact e F f → Tendsto (fun m => perVolume (invVolume e m) (F m)) atTop (𝓝 (overMomenta f))
  have coulomb {F f} (h : TendsCompact e F f) := (tendsWeakly_boxPotential he h).2
  --> coulomb : ∀ {F : (m : ℕ) → Momentum m → ℝ} {f : Space → ℝ}, TendsCompact e F f → Tendsto (fun m => perVolume (invVolume e m) fun k => boxPotential e m k * F m k) atTop (𝓝 (overMomenta fun x => coulombHat x * f x))
  have modes := tends_modes (T.tends_shell) hK
  --> modes : ∀ (s : Fin 4), TendsCompact e (fun x => (inBox e T.shell K x).modes s) ((inSpace T.shell T.fermi).modes s)
  have w (s) : TendsCompact e _ (T.orbital s) :=
    (modes s).mul (tends_sample (f := T.form s)
      (.of_forall fun _ =>
        Continuous.continuousAt (by unfold form Plateau.arch Plateau.place; /-> s : Fin 4;  x✝ : Space  ⊢ Continuous fun k => max ((T.plateau s).top - (1 - max ((T.plateau s).radius ^ 2 - ‖k‖ ^ 2) 0 / (T.plateau s).width) ^ (T.plateau s).power) 0 -/ fun_prop))
      fun _ => ⟨1, fun k _ => (abs_of_nonneg (h.form_mem s k).1).trans_le (h.form_mem s k).2⟩)
  --> w : ∀ (s : Fin 4), TendsCompact e (fun m k => (inBox e T.shell K m).modes s k * T.form s (vector e k)) (T.orbital s)
  have bare := tends_bare he w
  --> bare : ∀ (s : Fin 4), TendsCompact e (fun m => Doubles.bare (perVolume (invVolume e m)) (fun s k => (inBox e T.shell K m).modes s k * T.form s (vector e k)) s) (Doubles.bare overMomenta T.orbital s)
  have level (s) := (tends_level he T.tends_shell hK s).map tends_kinetic fun a _ => max a 0
  --> level : ∀ (s : Fin 4), Tends e (fun m k => max (Hamiltonian.level (perVolume (invVolume e m)) (inBox e T.shell K m) s k) 0) fun x => max (Hamiltonian.level overMomenta (inSpace T.shell T.fermi) s x) 0
  have gain := coulomb (((w 0).convolve he (w 1)).mul ((w 2).convolve he (w 3)).reverse.1)
  have cost := tendsto_finsetSum univ fun s _ => (sum ((bare s).mul (level s))).add
    ((sum ((bare s).mul (tends_field he T.tends_shell hK s))).const_mul (1 + T.balance))
  have strain := tendsto_finsetSum univ fun s _ => sum ((w s).sq.mul (level s))
  --> strain : Tendsto (fun b => ∑ c, perVolume (invVolume e b) fun k => ((inBox e T.shell K b).modes c k * T.form c (vector e k)) ^ 2 * max (Hamiltonian.level (perVolume (invVolume e b)) (inBox e T.shell K b) c k) 0) atTop (𝓝 (∑ c, overMomenta fun x => T.orbital c x ^ 2 * max (Hamiltonian.level overMomenta (inSpace T.shell T.fermi) c x) 0))
  filter_upwards [eventually_all.2 fun s => (sum (modes s)).eventually_lt_const (h.room s),
      (gain.const_mul 2).eventually_const_lt h.gain, cost.eventually_lt_const h.cost,
      (((strain.const_mul _).add ((coulomb (tends_ball _)).const_mul _)).add_const _)
        |>.eventually_lt_const h.strain,
      (sum (bare 1)).eventually_lt_const h.birth]
    with m room gain cost strain birth using ⟨h.toAreConsistent, room, gain, cost, strain, birth⟩

/-- **The bound from a chain**, when `M σ n` of the `n ^ 3` electrons have spin `σ`. -/
theorem not_isLowerBound {M : Bool → ℕ → ℕ} {B S N b : ℝ} (path : T.LeadTo B S N)
    (coulomb : ∀ m k, boxPotential e m k * ‖vector e k‖ ^ 2 ≤ κ)
    (hM : ∀ᶠ n in atTop, ∑ σ, M σ n = n ^ 3)
    (hρ : ∀ σ, Tendsto (fun n => M σ n / (n ^ 3 * cellVolume e)) atTop
      (𝓝 (T.fermi σ ^ 3 / (6 * π ^ 2))))
    (hb : cellVolume e * (∑ σ, (T.fermi σ ^ 5 / (20 * π ^ 2) - T.fermi σ ^ 4 / (8 * π ^ 3)) +
      (B + S + 2 * T.ceiling * T.holes * N)) < b) :
    ¬IsLowerBound e (M true) b := by
  refine not_isLowerBound_of_excess he T.tends_shell (h.seas · |>.1.le) hM hρ hb
    fun K hK => ⟨_, tendsto_const_nhds, ?_⟩
  --> K : Bool → ℕ → Finset (Fin 3 → ℤ)
  --> hK : ∀ (σ : Bool), FillsBall (fun m => ⇑(torusMomentum e (m + 2))) (K σ) (T.fermi σ)
  --> ⊢ ∀ᶠ (m : ℕ) in atTop, (inBox e T.shell K m).HasExcess (invVolume e m) (B + S + 2 * T.ceiling * T.holes * N)
  filter_upwards [h.eventually_suffice he hK, eventually_all.2 (h.eventually_modes · hK),
    eventually_unwrap_sub he T.cutoff T.cutoff] with m enough modes sub
  --> m : ℕ
  --> enough : T.Suffice (perVolume (invVolume e m)) (inBox e T.shell K m) (fun s k => (inBox e T.shell K m).modes s k * T.form s (vector e k)) fun x => ballIndicator (2 * T.cutoff) (vector e x)
  --> modes : ∀ (i : Fin 4) (k : Momentum m), (inBox e T.shell K m).modes i k = 0 ∧ ¬0 < (T.plateau i).arch ‖vector e k‖ ∨ (inBox e T.shell K m).modes i k = 1 ∧ (T.plateau i).Contains ‖vector e k‖ ∧ ‖vector e k‖ < T.cutoff ∧ (↑i % 2 = 0 → T.floor ≤ ‖vector e k‖)
  --> sub : ∀ (k l : Momentum m), ‖vector e k‖ ≤ T.cutoff → ‖vector e l‖ ≤ T.cutoff → unwrap (k - l) = unwrap k - unwrap l ∧ ‖vector e (k - l)‖ ≤ T.cutoff + T.cutoff
  replace sub (k l : Momentum m) (a : ‖vector e k‖ ≤ T.cutoff) (b : ‖vector e l‖ ≤ T.cutoff) :
      vector e (k - l) = vector e k - vector e l := by
    simp only [vector, (sub k l a b).1, map_sub]
  have A := allows_inBox (K := K) (m := m) he (room := T.shell)
    (fun _ => by unfold shell ballIndicator; /-> x✝ : Space  ⊢ (if ‖x✝‖ < T.cutoff then 1 else 0) * (1 - if ‖x✝‖ < T.floor then 1 else 0) = 0 ∨ (if ‖x✝‖ < T.cutoff then 1 else 0) * (1 - if ‖x✝‖ < T.floor then 1 else 0) = 1 -/ split_ifs <;> simp)
    fun s k => (h.form_mem s (vector e k)).1
  --> A : (inBox e T.shell K m).Allows fun s k => (inBox e T.shell K m).modes s k * T.form s (vector e k)
  have same (s k) : (inBox e T.shell K m).modes s k * T.form s (vector e k) =
      T.form s (vector e k) := by
    obtain a | a := modes s k; /-> a : (inBox e T.shell K m).modes s k = 0 ∧ ¬0 < (T.plateau s).arch ‖vector e k‖ -/ exacts [by simp [form, not_lt.1 a.2], by simp [a.1]]
  have mem {s k} (ne) := ((modes s k).resolve_left (mt And.left ne)).2
  --> mem : ∀ {s : Fin 4} {k : Momentum m}, ¬(inBox e T.shell K m).modes s k = 0 → (T.plateau s).Contains ‖vector e k‖ ∧ ‖vector e k‖ < T.cutoff ∧ (↑s % 2 = 0 → T.floor ≤ ‖vector e k‖)
  have pos := invVolume_pos (m := m) he
  --> pos : 0 < invVolume e m
  refine ⟨_, pos, A, fun n P => Ansatz.Descends.exists_excess_le
    ⟨A, enough, fun s k => (same s k).trans_le (h.form_mem ..).2, fun σ q => ?_, fun q => ?_,
      fun s => ?_⟩ path⟩
  --> n : ℕ;  P : Quasiparticles (Momentum m) (EuclideanSpace ℂ (Finset (Fin n)));  σ : Bool
  --> q : Momentum m
  --> ⊢ (inBox e T.shell K m).potential q ≤ T.ceiling ∨ ∀ (k : Momentum m), (inBox e T.shell K m).modes (excited σ) k * (inBox e T.shell K m).modes (excited σ + 1) (q - k) = 0
  · -- A pair has at least the momentum between the sea and the shell.
    refine or_iff_not_imp_left.2 fun large k => by_contra fun ne => large ?_
    --> large : ¬(inBox e T.shell K m).potential q ≤ T.ceiling;  k : Momentum m
    --> ne : ¬(inBox e T.shell K m).modes (excited σ) k * (inBox e T.shell K m).modes (excited σ + 1) (q - k) = 0
    --> ⊢ (inBox e T.shell K m).potential q ≤ T.ceiling
    obtain ⟨a, b⟩ := (mul_ne_zero_iff.1 ne).imp mem mem
    --> hb : cellVolume e * (∑ σ, (T.fermi σ ^ 5 / (20 * π ^ 2) - T.fermi σ ^ 4 / (8 * π ^ 3)) + (B + S + 2 * T.ceiling * T.holes * N)) < b✝
    --> a : (T.plateau (excited σ)).Contains ‖vector e k‖ ∧ ‖vector e k‖ < T.cutoff ∧ (↑(excited σ) % 2 = 0 → T.floor ≤ ‖vector e k‖)
    --> b : (T.plateau (excited σ + 1)).Contains ‖vector e (q - k)‖ ∧ ‖vector e (q - k)‖ < T.cutoff ∧ (↑(excited σ + 1) % 2 = 0 → T.floor ≤ ‖vector e (q - k)‖)
    have gap := sub_pos.2 (h.seas σ).2
    --> gap : 0 < T.floor - T.fermi σ / T.margin
    have far : T.floor - T.fermi σ / T.margin ≤ ‖vector e (k - -(q - k))‖ := by
      grw [sub _ _ a.2.1.le (by rw [vector_neg, norm_neg]; exact b.2.1.le), ← norm_sub_norm_le,
        vector_neg, norm_neg]
      --> ⊢ T.floor - T.fermi σ / T.margin ≤ ‖vector e k‖ - ‖vector e (q - k)‖
      cases σ <;> exact sub_le_sub (a.2.2 rfl) b.1.1
    refine le_of_mul_le_mul_right (le_trans ?_ ((coulomb m q).trans (h.ceiling σ))) (pow_pos gap 2)
    --> ⊢ (inBox e T.shell K m).potential q * (T.floor - T.fermi σ / T.margin) ^ 2 ≤ boxPotential e m q * ‖vector e q‖ ^ 2
    exact mul_le_mul_of_nonneg_left (pow_le_pow_left₀ gap.le (by simpa using far) 2) (A.nonneg q)
  --> n : ℕ;  P : Quasiparticles (Momentum m) (EuclideanSpace ℂ (Finset (Fin n)));  q : Momentum m
  --> ⊢ ballIndicator (2 * T.cutoff) (vector e q) = 1 ∨ ballIndicator (2 * T.cutoff) (vector e q) = 0 ∧ ∀ (s : Fin 4) (k : Momentum m), (inBox e T.shell K m).modes s k * { toQuasiparticles := P, w := fun s k => (inBox e T.shell K m).modes s k * T.form s (vector e k), τ := invVolume e m, τ_pos := pos }.w s (k - q) = 0
  · -- Scattering can at most cross the shell.
    by_cases near : ‖vector e q‖ < 2 * T.cutoff
    --> near : ‖vector e q‖ < 2 * T.cutoff
    exact .inl (ite_eq_left near)
    --> near : ¬‖vector e q‖ < 2 * T.cutoff
    refine .inr ⟨ite_eq_right near, fun s k => by_contra fun ne => near ?_⟩
    --> s : Fin 4;  k : Momentum m
    --> ne : ¬(inBox e T.shell K m).modes s k * { toQuasiparticles := P, w := fun s k => (inBox e T.shell K m).modes s k * T.form s (vector e k), τ := invVolume e m, τ_pos := pos }.w s (k - q) = 0
    --> ⊢ ‖vector e q‖ < 2 * T.cutoff
    obtain ⟨a, b⟩ := (mul_ne_zero_iff.1 ne).imp mem (mem <| left_ne_zero_of_mul ·)
    --> hb : cellVolume e * (∑ σ, (T.fermi σ ^ 5 / (20 * π ^ 2) - T.fermi σ ^ 4 / (8 * π ^ 3)) + (B + S + 2 * T.ceiling * T.holes * N)) < b✝
    --> a : (T.plateau s).Contains ‖vector e k‖ ∧ ‖vector e k‖ < T.cutoff ∧ (↑s % 2 = 0 → T.floor ≤ ‖vector e k‖)
    --> b : (T.plateau s).Contains ‖vector e (k - q)‖ ∧ ‖vector e (k - q)‖ < T.cutoff ∧ (↑s % 2 = 0 → T.floor ≤ ‖vector e (k - q)‖)
    grw [← sub_sub_cancel k q, sub _ _ a.2.1.le b.2.1.le, norm_sub_le]
    --> ⊢ ‖vector e k‖ + ‖vector e (k - q)‖ < 2 * T.cutoff
    linarith [a.2.1, b.2.1]
  -- The last hypothesis of the estimates is the bound on the dipoles.
  --> n : ℕ;  P : Quasiparticles (Momentum m) (EuclideanSpace ℂ (Finset (Fin n)));  s : Fin 4  ⊢ (long)
  have : 0 ≤ κ := (coulomb m 0).trans' (mul_nonneg (A.nonneg 0) (sq_nonneg _))
  have le : T.radius s ≤ T.cutoff :=
    ite_le_sup .. |>.trans (max_le le_rfl ((h.seas _).2.trans h.scales.2.2.2).le)
  have mass := (le_div_iff₀' pos).2 (enough.room s).le
  --> mass : ∑ k, (inBox e T.shell K m).modes s k ≤ T.room s / invVolume e m  ⊢ (long)
  have := mass.trans' (sum_nonneg fun k _ => by obtain a | a := modes s k <;> simp [a.1])
  --> this : 0 ≤ T.room s / invVolume e m  ⊢ (long)
  refine ⟨(h.dipole s).trans' (by positivity), fun φ => ?_⟩
  --> φ : Momentum m → EuclideanSpace ℂ (Finset (Fin n))  ⊢ (long)
  simp only [same]
  --> ⊢ ∑ x, (inBox e T.shell K m).potential x * ‖∑ x_1, ↑((inBox e T.shell K m).modes s x_1 * T.form s (vector e (x_1 - x)) - T.form s (vector e x_1)) • (P.a (s, x_1)) (φ (x_1 - x))‖ ^ 2 ≤ T.dipole s * (T.room s / invVolume e m) * ∑ q, ‖φ q‖ ^ 2
  grw [← h.dipole s]
  --> ⊢ … ≤ 6 * κ * (T.plateau s).slope ^ 2 * (T.room s / invVolume e m) * ∑ q, ‖φ q‖ ^ 2
  exact Ansatz.hasPauli_plateau ⟨P, 0, _, pos⟩ s A.nonneg (h.isProper s) (coulomb m) mass
    (fun k => (modes s k).imp_right (·.imp_right (·.1)))
    (fun k l a b => sub k l (a.trans le) (b.trans le)) φ

end IsSound

end Plan

end Jellium.Descent

end

end Jellium.Upper.Descent.Bound

/-!
----------------------------------------------------------------------------------------------------
# Chapter 8. The upper bound from the chain

`Descent.Checks.not_isLowerBound` evaluates its rates and tests its links.

* `HartreeFock.Densities`: The Fermi momenta of the checker
* `Descent.Main`: The value of the chain
-/

section Jellium.Upper.HartreeFock.Densities

/-!
# The Fermi momenta of the checker

The general upper bounds take a Fermi momentum `k` for each spin, and ask that the density of that
spin tend to `k ^ 3 / (6 π ^ 2)`. Here we verify that for the checker's formula.
-/

open Numerics Filter Topology Real

namespace Jellium.HartreeFock

/-- The checker's Fermi momentum has the density of a fraction `x` of the electrons. -/
theorem tendsto_density (hv : 0 < cell_volume) {M : ℕ → ℕ} {x : ℝ}
    (h : Tendsto (fun n => (M n : ℝ) / n ^ 3) atTop (𝓝 x)) :
    Tendsto (fun n => M n / (n ^ 3 * cell_volume)) atTop (𝓝 (up_momentum x ^ 3 / (6 * π ^ 2))) := …  -- left out, as it's much like another proof

/-- The checker's Fermi momenta have the densities of both spins, where `true` stands for up. -/
theorem tendsto_densities (hv : 0 < cell_volume) {up : ℕ → ℕ} (hle : ∀ n, up n ≤ n ^ 3)
    (hup : Tendsto (fun n => (up n : ℝ) / n ^ 3) atTop (𝓝 spin_fraction)) :
    ∀ s, Tendsto (fun n => (bif s then up n else n ^ 3 - up n : ℕ) / (n ^ 3 * cell_volume)) atTop
      (𝓝 (up_momentum (bif s then spin_fraction else 1 - spin_fraction) ^ 3 / (6 * π ^ 2))) := …  -- left out, as it's much like another proof

end Jellium.HartreeFock

end Jellium.Upper.HartreeFock.Densities

section Jellium.Upper.Descent.Main

/-!
# The value of the chain

The checker encloses the convolutions of `Sizes.Suffice`, and then tests each link.

We deduce the hypotheses of `Plan.IsSound.not_isLowerBound` from its assertions, with the rules of
`Boxes/Enclosure.lean`. The result is `Checks.not_isLowerBound`.
-/

open MeasureTheory Filter Finset Real Numerics Jellium.Math Jellium.Boxes Jellium.Doubles
open scoped Shortcuts Topology

noncomputable section

namespace Jellium.Descent

/-- What numerics.py asserts for the upper bound. -/
structure Checks : Prop where
  scales : 0 < cell_volume ∧ 0 < up_step ∧ 0 < up_margin ∧ up_margin < 1 ∧ 0 < up_floor ∧
    up_floor < up_cutoff
  signs : 0 < up_holes ∧ up_holes ≤ up_electrons ∧ 0 < up_ceiling ∧ 0 < up_balance ∧ 0 ≤ up_strain
  /-- The seas lie below the shell, and the ceiling and the dipoles suit the potential of a box. -/
  shapes : 0 ≤ up_skew ∧
    ∀ s < 4, 0 < up_fermi s ∧ up_fermi s / up_margin < up_floor ∧
      8 * π * up_skew ≤ up_ceiling * (up_floor - up_fermi s / up_margin) ^ 2 ∧
      6 * (8 * π * up_skew) * (2 * (2 * up_steepness s : ℕ) * up_outer s / up_width s) ^ 2 ≤
        up_dipole s
  room : ∀ s < 4, ∑ i ∈ range up_layers, up_volume i * up_mode 0 s 1 i <
    if s % 2 = 0 then up_electrons else up_holes
  gain : up_gain < 2 * ∑ i ∈ range up_reach, up_coulomb * (up_pair 1 0 0 i * up_pair 1 2 0 i)
  cost : ∑ s ∈ range 4, (∑ i ∈ range up_layers, up_volume i * (up_bare s i * up_level s 1 i) +
      (1 + up_balance) * ∑ i ∈ range up_layers, up_volume i * (up_bare s i * up_field s 1 i)) <
    up_cost
  strain : 3 * up_electrons *
      ∑ s ∈ range 4, ∑ i ∈ range up_layers, up_volume i * (up_mode 2 s 1 i * up_level s 1 i) +
    (1 + up_balance) * 8 * up_blocking * (up_reach * up_coulomb) +
    (2 + up_balance + 1 / up_balance) *
      (2 * up_electrons * up_holes ^ 2 * ∑ s ∈ range 4, up_dipole s) < up_strain
  birth : ∑ i ∈ range up_layers, up_volume i * up_bare 1 i < up_birth
  /-- Each step is so short that the weights of the next Hamiltonian stay positive. -/
  short : ∀ j < up_links,
    0 ≤ up_stride ∧ 0 < up_tangent j ∧ up_stride * (up_tangent j + up_breeding / up_tangent j) < 1
  /-- Each link is an implicit Euler step, rounded up. -/
  links : ∀ j < up_links, up_start j 0 + up_stride * (up_drag * up_end j 2 - up_gain) ≤ up_end j 0 ∧
    up_grown j 1 up_cost up_strain ≤ up_end j 1 ∧ up_grown j 2 up_birth up_breeding ≤ up_end j 2
  lt_bound : cell_volume * (up_sea spin_fraction + up_sea (1 - spin_fraction) + up_correlation) <
    upper_bound

/-- The generator of the certificate. -/
def chosen : Plan where
  toRates := ⟨up_gain, up_drag, up_cost, up_strain, up_birth, up_breeding⟩
  electrons := up_electrons
  holes := up_holes
  ceiling := up_ceiling
  dipole s := up_dipole s
  balance := up_balance
  fermi σ := up_momentum (bif σ then spin_fraction else 1 - spin_fraction)
  floor := up_floor
  cutoff := up_cutoff
  margin := up_margin
  steepness s := up_steepness s

theorem plateau_chosen (s : Fin 4) :
    chosen.plateau s =
      ⟨up_outer s, up_width s, (up_margin ^ 4) ^ (2 * up_steepness s), 2 * up_steepness s⟩ := by
  fin_cases s <;> rfl

/-- The checker finds the mean over a sphere as a difference of partial sums. -/
theorem sphereMean_mode (p s side k i : ℕ) :
    sphereMean (widened (up_mode p s) side) k i = up_sphere p s side k i := …  -- left out, as it's much like another proof

namespace Checks

variable (H : Checks) (s : Fin 4) {f g : Space → ℝ} {F : ℕ → ℕ → ℝ} {n p t : ℕ}
include H

theorem step_pos : 0 < up_step := H.scales.2.1

theorem isOrdered : chosen.IsOrdered :=
  ⟨H.scales.2.2, fun σ => by
    --> ⊢ 0 < chosen.fermi σ ∧ chosen.fermi σ / chosen.margin < chosen.floor
    have h := (H.shapes.2 _ (excited σ).2).imp_right (·.1)
    --> h : 0 < up_fermi ↑(excited σ) ∧ up_fermi ↑(excited σ) / up_margin < up_floor
    cases σ <;> exact h⟩

/-- The checker encloses the amplitude of each species. -/
theorem form : Encloses (chosen.form s) (up_form s) := by
  have width := (plateau_chosen s ▸ H.isOrdered.isProper s).width
  --> width : 0 < { radius := up_outer ↑s, width := up_width ↑s, top := (up_margin ^ 4) ^ (2 * up_steepness ↑s), power := 2 * up_steepness ↑s }.width
  have depth := ((Encloses.const (sq_nonneg (up_outer s))).excess
    (encloses_norm H.step_pos).sq).div_const width.le
  --> depth : Encloses (fun x => max (up_outer ↑s ^ 2 - ‖x‖ ^ 2) 0 / { radius := up_outer ↑s, width := up_width ↑s, top := (up_margin ^ 4) ^ (2 * up_steepness ↑s), power := 2 * up_steepness ↑s }.width) fun x1 x2 => max (up_outer ↑s ^ 2 - up_radius (1 - x1) x2 ^ 2) 0 / { radius := up_outer ↑s, width := up_width ↑s, top := (up_margin ^ 4) ^ (2 * up_steepness ↑s), power := 2 * up_steepness ↑s }.width
  convert! (Encloses.const (c := (up_margin ^ 4) ^ (2 * up_steepness s)) (by positivity)).excess
    (((Encloses.one.excess depth).add (depth.excess .one)).pow (2 * up_steepness s)) using 2
  --> x✝ : Space  ⊢ (long)
  rw [← neg_sub 1 (_ / _), max_zero_add_max_neg_zero_eq_abs_self, (even_two_mul _).pow_abs,
    Plan.form, plateau_chosen]
  --> ⊢ max ({ radius := up_outer ↑s, width := up_width ↑s, top := (up_margin ^ 4) ^ (2 * up_steepness ↑s), power := 2 * up_steepness ↑s }.arch ‖x✝‖) 0 = max ((up_margin ^ 4) ^ (2 * up_steepness ↑s) - (1 - max (up_outer ↑s ^ 2 - ‖x✝‖ ^ 2) 0 / { radius := up_outer ↑s, width := up_width ↑s, top := (up_margin ^ 4) ^ (2 * up_steepness ↑s), power := 2 * up_steepness ↑s }.width) ^ (2 * up_steepness ↑s)) 0
  rfl

/-- The checker encloses each power of an amplitude, on the modes. -/
theorem power (p : ℕ) :
    EnclosesUpTo up_layers (fun k => chosen.gas.modes s k * chosen.form s k ^ p) (up_mode p s) := by
  obtain ⟨⟨-, step, pos, one, -, cutoff⟩, fermi, below, -⟩ := And.intro H.scales (H.shapes.2 s s.2)
  --> step : 0 < up_step;  pos : 0 < up_margin;  one : up_margin < 1;  cutoff : up_floor < up_cutoff
  --> fermi : 0 < up_fermi ↑s;  below : up_fermi ↑s / up_margin < up_floor
  replace below := (le_div_self fermi.le pos one.le).trans_lt below
  --> below : up_fermi ↑s < up_floor
  refine .mul (F := up_inside s) ⟨⟨?_, fun k => ?_⟩, fun k => ?_⟩ ((H.form s).pow p)
  --> ⊢ Measurable (chosen.gas.modes s)
  · have ball := measurable_ballIndicator
    --> ball : ∀ (R : ℝ), Measurable (ballIndicator R)
    unfold Plan.gas inSpace hamiltonian Plan.shell
    --> ⊢ Measurable ({ modes := fun s k => if ↑s % 2 = 0 then ballIndicator chosen.cutoff (id k) * (1 - ballIndicator chosen.floor (id k)) * (1 - (fun x => ballIndicator (chosen.fermi x)) (decide (↑s < 2)) k) else (fun x => ballIndicator (chosen.fermi x)) (decide (↑s < 2)) (-k), kinetic := fun k => ‖id k‖ ^ 2 / 2, potential := coulombHat }.modes s)
    dsimp only
    --> ⊢ Measurable fun k => if ↑s % 2 = 0 then … * (1 - ballIndicator (chosen.fermi (decide (↑s < 2))) k) else ballIndicator (chosen.fermi (decide (↑s < 2))) (-k)
    split <;> fun_prop
  --> k : Space
  --> ⊢ 0 ≤ up_inside (↑s) 0 (layer k) ∧ up_inside (↑s) 0 (layer k) ≤ chosen.gas.modes s k ∧ chosen.gas.modes s k ≤ up_inside (↑s) 1 (layer k)
  all_goals
    have mem := layer_mem step k
    simp only [hamiltonian, Plan.shell, chosen, ballIndicator, Bool.cond_decide, ← up_fermi.eq_1,
      up_inside, up_radius, ← not_lt (a := layer k), layer_lt step, ← up_floor.eq_1,
      ← up_cutoff.eq_1, id, norm_neg]
    push_cast; grind (splits := 20)

theorem modes : EnclosesUpTo up_layers (chosen.gas.modes s) (up_mode 0 s) := by
  simpa using H.power s 0

theorem orbital : EnclosesUpTo up_layers (chosen.orbital s) (up_mode 1 s) := by
  unfold Plan.orbital; /-> ⊢ EnclosesUpTo up_layers (fun k => chosen.gas.modes s k * chosen.form s k) (up_mode 1 ↑s) -/ simpa using H.power s 1

theorem square : EnclosesUpTo up_layers (chosen.orbital s · ^ 2) (up_mode 2 s) := by
  convert H.power s 2 using 2
  --> x✝ : Space  ⊢ chosen.orbital s x✝ ^ 2 = chosen.gas.modes s x✝ * chosen.form s x✝ ^ 2
  simp only [Plan.orbital, hamiltonian, Plan.shell, ballIndicator]
  split_ifs <;> simp

/-- The convolution of an enclosed function with a power of an amplitude. -/
theorem convolve (hf : EnclosesUpTo n f F) (hg : EnclosesUpTo up_layers g (up_mode p t)) :
    EnclosesUpTo (n + up_layers) (convolve overMomenta f g)
      fun side k => ∑ i ∈ range n, up_volume i * (F side i * up_sphere p t side k i) := by
  simpa only [sphereMean_mode] using hf.convolve H.step_pos hg

theorem field : Encloses (chosen.gas.field overMomenta s) (up_field s) := by
  have h := hasMasses_coulomb.convolve_all H.step_pos .one (H.modes s)
  --> h : Encloses (Boxes.convolve overMomenta (fun y => coulombHat y * 1) (chosen.gas.modes s)) fun s_1 k => ∑ i ∈ range (k + 1 + up_layers), up_coulomb * (1 * sphereMean (widened (up_mode 0 ↑s) s_1) k i)
  simp only [sphereMean_mode, mul_one, one_mul] at h
  --> h : Encloses (Boxes.convolve overMomenta (fun y => coulombHat y) (chosen.gas.modes s)) fun s_1 k => ∑ x ∈ range (k + 1 + up_layers), up_coulomb * up_sphere 0 (↑s) s_1 k x
  exact h

theorem level : Encloses (fun k => max (chosen.gas.level overMomenta s k) 0) (up_level s) := by
  have kinetic := (encloses_norm H.step_pos).sq.div_const two_pos.le
  --> kinetic : Encloses (fun x => ‖x‖ ^ 2 / 2) fun x1 x2 => up_radius x1 x2 ^ 2 / 2
  have half := (H.field s).div_const two_pos.le
  --> half : Encloses (fun x => Hamiltonian.field overMomenta chosen.gas s x / 2) fun x1 x2 => up_field (↑s) x1 x2 / 2
  unfold up_level Hamiltonian.level
  split_ifs
  --> h✝ : ↑s % 2 = 0
  --> ⊢ Encloses (fun k => max (chosen.gas.kinetic k - (Hamiltonian.field overMomenta chosen.gas (s + 1) (-k) + Hamiltonian.field overMomenta chosen.gas s k / 2)) 0) fun side k => max (up_radius side k ^ 2 / 2 - (up_field ((↑s + 1) % 4) (1 - side) k + up_field (↑s) (1 - side) k / 2)) 0
  exacts [kinetic.excess ((H.field (s + 1)).reverse.add half), half.excess kinetic]

/-- A mean over the occupations at second order. -/
theorem bare_le (hf : Encloses f F) :
    overMomenta (fun k => bare overMomenta chosen.orbital s k * f k) ≤
      ∑ i ∈ range up_layers, up_volume i * (up_bare s i * F 1 i) := by
  simp only [bare, show s + 3 = s + 2 + 1 by rw [add_assoc]; /-> ⊢ s + 3 = s + (2 + 1) -/ rfl]
  --> ⊢ (overMomenta fun k => chosen.orbital s k ^ 2 * Boxes.convolve overMomenta (Boxes.convolve overMomenta (fun x => chosen.orbital (s + 2) x ^ 2) fun x => chosen.orbital (s + 2 + 1) x ^ 2) (fun x => chosen.orbital (s + 1) x ^ 2) (-k) * f k) ≤ …
  exact ((((H.square s).mul (H.convolve (H.convolve (H.square (s + 2)) (H.square (s + 2 + 1)))
    (H.square (s + 1))).1.reverse).mul hf).total H.step_pos).2

/-- The integral of the potential over the momenta that can scatter. -/
theorem reach_le :
    overMomenta (fun q => coulombHat q * ballIndicator (2 * up_cutoff) q) ≤
      up_reach * up_coulomb := by
  simpa using (hasMasses_coulomb.total H.step_pos (n := up_reach) (F := fun s _ => s)
    ⟨⟨measurable_ballIndicator (2 * up_cutoff), fun _ => by unfold ballIndicator; /-> x✝ : Space  ⊢ 0 ≤ ↑0 ∧ (↑0 ≤ if ‖x✝‖ < 2 * up_cutoff then 1 else 0) ∧ (if ‖x✝‖ < 2 * up_cutoff then 1 else 0) ≤ ↑1 -/ split <;> simp⟩,
      fun x h => ite_eq_right (by
        --> x : Space;  h : up_reach ≤ layer x  ⊢ ¬‖x‖ < 2 * up_cutoff
        simpa [up_reach, up_cutoff, two_mul, add_mul] using
          (layer_lt H.step_pos).not.1 h.not_gt)⟩).2

/-- The hypotheses of the general theorem hold. -/
theorem isSound : chosen.IsSound (8 * π * up_skew) := by
  obtain ⟨pos, holes, le, -, _, -⟩ := And.intro H.step_pos H.signs
  --> pos : 0 < up_step;  holes : 0 < up_holes;  le : up_holes ≤ up_electrons;  left✝ : 0 < up_balance
  have := holes.trans_le le
  --> this : 0 < up_electrons
  have both (s r) := H.convolve (H.orbital s) (H.orbital r)
  --> both : ∀ (s r : Fin 4), EnclosesUpTo (up_layers + up_layers) (Boxes.convolve overMomenta (chosen.orbital s) (chosen.orbital r)) fun side k => ∑ i ∈ range up_layers, up_volume i * (up_mode 1 (↑s) side i * up_sphere 1 (↑r) side k i)
  refine ⟨H.isOrdered,
    ⟨⟨H.signs, le_rfl, le_rfl⟩, fun s =>
        ((H.modes s).total pos).2.trans_lt ((H.room s s.2).trans_eq (by fin_cases s <;> rfl)),
      H.gain.trans_le (mul_le_mul_of_nonneg_left
        (hasMasses_coulomb.total pos ((both 0 1).mul (both 2 3).1.reverse)).1 two_pos.le),
      H.cost.trans_le' ?_, H.strain.trans_le' ?_,
      H.birth.trans_le' (by simpa using H.bare_le 1 .one)⟩,
    fun σ => ?_, fun s => plateau_chosen s ▸ (H.shapes.2 s s.2).2.2.2⟩
  · rw [sum_range]
    exact sum_le_sum fun s _ => add_le_add (H.bare_le s (H.level s))
      (mul_le_mul_of_nonneg_left (H.bare_le s (H.field s)) (by positivity : 0 ≤ 1 + up_balance))
  · have : 0 ≤ up_blocking := by unfold up_blocking; /-> ⊢ 0 ≤ 6 * up_electrons * up_holes + 8 * up_holes ^ 2 -/ positivity
    grw [← H.reach_le, sum_range,
      ← sum_le_sum fun s _ => (((H.square s).mul (H.level s)).total pos).2, sum_range]
    rfl
  --> σ : Bool  ⊢ 8 * π * up_skew ≤ chosen.ceiling * (chosen.floor - chosen.fermi σ / chosen.margin) ^ 2
  · have h := (H.shapes.2 _ (excited σ).2).2.2.1
    --> h : 8 * π * up_skew ≤ up_ceiling * (up_floor - up_fermi ↑(excited σ) / up_margin) ^ 2
    cases σ <;> exact h

/-- The links of the certificate form a chain. -/
theorem leadTo {j : ℕ} (h : j ≤ up_links) :
    chosen.LeadTo (up_start j 0) (up_start j 1) (up_start j 2) := by
  induction j with
  --> h : 0 ≤ up_links  ⊢ chosen.LeadTo (up_start 0 0) (up_start 0 1) (up_start 0 2)
  | zero => exact .zero
  --> ih : j ≤ up_links → chosen.LeadTo (up_start j 0) (up_start j 1) (up_start j 2);  h : j + 1 ≤ up_links
  --> ⊢ chosen.LeadTo (up_start (j + 1) 0) (up_start (j + 1) 1) (up_start (j + 1) 2)
  | succ j ih => exact (ih (by omega)).step (H.short j h) (H.links j h)

/-- **The upper bound**, for any density, any shape of the cell and any two seas. -/
theorem not_isLowerBound {e : Fin 3 → Space} {up : ℕ → ℕ} (he : cellVolume e = cell_volume)
    (hle : ∀ n, up n ≤ n ^ 3) (hup : Tendsto (fun n => (up n : ℝ) / n ^ 3) atTop (𝓝 spin_fraction))
    (skew : HasSkew e up_skew) : ¬IsLowerBound e up upper_bound :=
  have pos := he ▸ H.scales.1
  H.isSound.not_isLowerBound pos (M := fun σ n => bif σ then up n else n ^ 3 - up n)
    (H.leadTo le_rfl) (fun _ => boxPotential_le pos skew H.shapes.1) (by simp [hle])
    (he ▸ HartreeFock.tendsto_densities H.scales.1 hle hup)
    (by rw [he, Fintype.sum_bool]; /-> ⊢ cell_volume * (chosen.fermi true ^ 5 / (20 * π ^ 2) - chosen.fermi true ^ 4 / (8 * π ^ 3) + (chosen.fermi false ^ 5 / (20 * π ^ 2) - chosen.fermi false ^ 4 / (8 * π ^ 3)) + (up_start up_links 0 + up_start up_links 1 + 2 * chosen.ceiling * chosen.holes * up_start up_links 2)) < upper_bound -/ exact H.lt_bound)

-- Left out here: 138 repetitive declarations (IsPosDefKernel, isPosDefKernel_mul_self, lintegral, …, lowerBound_of_facts).
end Checks
end Jellium.Descent
end
end Jellium.Upper.Descent.Main
open Jellium

/-- The upper bound, from its assertions in numerics.py. -/
theorem upperBound_of_facts (facts : Facts) :
    ¬IsLowerBound edge spinUp Numerics.upper_bound := by
  obtain ⟨-, -, h1, h2, h3, h4, h5, h6, h7, h8, h9, h10, h11, -⟩ := facts
  --> h1 : 0 < Numerics.cell_volume ∧ 0 < Numerics.up_step ∧ 0 < Numerics.up_margin ∧ Numerics.up_margin < 1 ∧ 0 < Numerics.up_floor ∧ Numerics.up_floor < Numerics.up_cutoff
  --> h2 : 0 < Numerics.up_holes ∧ Numerics.up_holes ≤ Numerics.up_electrons ∧ 0 < Numerics.up_ceiling ∧ 0 < Numerics.up_balance ∧ 0 ≤ Numerics.up_strain
  --> h3 : 0 ≤ Numerics.up_skew ∧ ∀ s < 4, 0 < Numerics.up_fermi s ∧ Numerics.up_fermi s / Numerics.up_margin < Numerics.up_floor ∧ 8 * Real.pi * Numerics.up_skew ≤ Numerics.up_ceiling * (Numerics.up_floor - Numerics.up_fermi s / Numerics.up_margin) ^ 2 ∧ 6 * (8 * Real.pi * Numerics.up_skew) * (2 * ↑(2 * Numerics.up_steepness s) * Numerics.up_outer s / Numerics.up_width s) ^ 2 ≤ Numerics.up_dipole s
  --> h4 : ∀ s < 4, ∑ i ∈ Finset.range Numerics.up_layers, Numerics.up_volume i * Numerics.up_mode 0 s 1 i < if s % 2 = 0 then Numerics.up_electrons else Numerics.up_holes
  --> h5 : Numerics.up_gain < 2 * ∑ i ∈ Finset.range Numerics.up_reach, Numerics.up_coulomb * (Numerics.up_pair 1 0 0 i * Numerics.up_pair 1 2 0 i)
  --> h6 : ∑ s ∈ Finset.range 4, (∑ i ∈ Finset.range Numerics.up_layers, Numerics.up_volume i * (Numerics.up_bare s i * Numerics.up_level s 1 i) + (1 + Numerics.up_balance) * ∑ i ∈ Finset.range Numerics.up_layers, Numerics.up_volume i * (Numerics.up_bare s i * Numerics.up_field s 1 i)) < Numerics.up_cost
  --> h8 : ∑ i ∈ Finset.range Numerics.up_layers, Numerics.up_volume i * Numerics.up_bare 1 i < Numerics.up_birth
  --> h9 : ∀ j < Numerics.up_links, 0 ≤ Numerics.up_stride ∧ 0 < Numerics.up_tangent j ∧ Numerics.up_stride * (Numerics.up_tangent j + Numerics.up_breeding / Numerics.up_tangent j) < 1
  --> h10 : ∀ j < Numerics.up_links, Numerics.up_start j 0 + Numerics.up_stride * (Numerics.up_drag * Numerics.up_end j 2 - Numerics.up_gain) ≤ Numerics.up_end j 0 ∧ Numerics.up_grown j 1 Numerics.up_cost Numerics.up_strain ≤ Numerics.up_end j 1 ∧ Numerics.up_grown j 2 Numerics.up_birth Numerics.up_breeding ≤ Numerics.up_end j 2
  --> h11 : Numerics.cell_volume * (Numerics.up_sea Numerics.spin_fraction + Numerics.up_sea (1 - Numerics.spin_fraction) + Numerics.up_correlation) < Numerics.upper_bound
  refine Descent.Checks.not_isLowerBound ⟨h1, h2, h3, h4, h5, h6, h7, h8, h9, h10, h11⟩
      cellVolume_edge spinUp_le tendsto_spinUp ?_
  --> ⊢ Boxes.HasSkew edge Numerics.up_skew
  refine ⟨![120257/5000000, 120257/5000000, 120257/5000000], by simp [Fin.forall_fin_succ], fun p =>
      ?_⟩
  --> p : Space
  --> ⊢ ∑ i, ![120257 / 5000000, 120257 / 5000000, 120257 / 5000000] i * inner ℝ p (edge i) ^ 2 ≤ ‖p‖ ^ 2 ∧ ‖p‖ ^ 2 ≤ Numerics.up_skew * ∑ i, ![120257 / 5000000, 120257 / 5000000, 120257 / 5000000] i * inner ℝ p (edge i) ^ 2
  norm_num [edge, Numerics.up_skew, EuclideanSpace.norm_sq_eq, inner, Fin.sum_univ_three,
      Matrix.cons_val_two]
  --> ⊢ 120257 / 5000000 * (806 / 125 * p.ofLp 0) ^ 2 + 120257 / 5000000 * (806 / 125 * p.ofLp 1) ^ 2 + 120257 / 5000000 * (806 / 125 * p.ofLp 2) ^ 2 ≤ p.ofLp 0 ^ 2 + p.ofLp 1 ^ 2 + p.ofLp 2 ^ 2 ∧ p.ofLp 0 ^ 2 + p.ofLp 1 ^ 2 + p.ofLp 2 ^ 2 ≤ 25001 / 25000 * (120257 / 5000000 * (806 / 125 * p.ofLp 0) ^ 2 + 120257 / 5000000 * (806 / 125 * p.ofLp 1) ^ 2 + 120257 / 5000000 * (806 / 125 * p.ofLp 2) ^ 2)
  constructor
  --> ⊢ 120257 / 5000000 * (806 / 125 * p.ofLp 0) ^ 2 + 120257 / 5000000 * (806 / 125 * p.ofLp 1) ^ 2 + 120257 / 5000000 * (806 / 125 * p.ofLp 2) ^ 2 ≤ p.ofLp 0 ^ 2 + p.ofLp 1 ^ 2 + p.ofLp 2 ^ 2
  · linarith [sq_nonneg (p 0), sq_nonneg (p 1), sq_nonneg (p 2)]
  --> ⊢ p.ofLp 0 ^ 2 + p.ofLp 1 ^ 2 + p.ofLp 2 ^ 2 ≤ 25001 / 25000 * (120257 / 5000000 * (806 / 125 * p.ofLp 0) ^ 2 + 120257 / 5000000 * (806 / 125 * p.ofLp 1) ^ 2 + 120257 / 5000000 * (806 / 125 * p.ofLp 2) ^ 2)
  · linarith [sq_nonneg (p 0), sq_nonneg (p 1), sq_nonneg (p 2)]

theorem main : Facts → Claim (-0.16357156) ∧ ¬Claim (-0.045913) :=
  fun facts => ⟨lowerBound_of_facts facts, upperBound_of_facts facts⟩
```
